# The two-dimensional Wigner crystal: bounds proved in Lean

## Problem

I want rigorous lower and upper bounds on the ground-state energy of the two-dimensional electron gas at a density low enough that it forms a Wigner crystal, in hartree per electron. There is one electron for each 60° rhombus of side 76.18 bohr, so the Wigner–Seitz radius is 40 bohr. You may not assume that the electrons form a lattice. The electrons are nonrelativistic, have spin 1/2 and repel as 1/r, and a rigid, uniform positive background makes the system neutral. The energy includes the background's own. The n² electrons move in a plane, and the background covers n × n cells of it, in the limit of large n.

## Result

The exact value is between -0.024941733 and -0.0242645428. The bounds differ by 2.7% of the size of the lower one.

## The claim in Lean 4

```lean
import Mathlib

open MeasureTheory

abbrev Space := EuclideanSpace ℝ (Fin 2)

/-- `ψ` is a normalised state of `N` electrons, of which the first `up` have spin up. -/
def IsState (N up : ℕ) (ψ : (Fin N → Space) → ℝ) : Prop :=
  ContDiff ℝ (⊤ : ℕ∞) ψ ∧ HasCompactSupport ψ ∧
    (∀ i j : Fin N, i ≠ j → (i.val < up ↔ j.val < up) → ∀ x, ψ (x ∘ Equiv.swap i j) = -ψ x) ∧
    ∫ x, ψ x ^ 2 = 1

noncomputable def kinetic {N : ℕ} (ψ : (Fin N → Space) → ℝ) : ℝ :=
  1 / 2 * ∫ x, ∑ i, ∑ k, fderiv ℝ ψ x (Pi.single i (EuclideanSpace.single k 1)) ^ 2

/-- The mean energy of `ψ`, if particles at `x` have the potential energy `V x`. -/
noncomputable def energy {N : ℕ} (V ψ : (Fin N → Space) → ℝ) : ℝ :=
  kinetic ψ + ∫ x, V x * ψ x ^ 2

/-- The edges of a cell, which has one electron and a unit of uniform positive charge. -/
noncomputable def edge : Fin 2 → Space :=
  ![!₂[76.18, 0], !₂[38.09, 38.09 * √3]]

/-- The electric potential at `r` of the positive charge in `n` cells along each edge. -/
noncomputable def background (n : ℕ) (r : Space) : ℝ :=
  ∫ t in Set.Icc (0 : Fin 2 → ℝ) (fun _ => n), 1 / ‖r - ∑ k, t k • edge k‖

/-- The Coulomb energy of electrons at `x` and of that positive charge. -/
noncomputable def coulomb {N : ℕ} (n : ℕ) (x : Fin N → Space) : ℝ :=
  (∑ i, ∑ j ∈ Finset.Iio i, 1 / ‖x i - x j‖) - (∑ i, background n (x i)) +
    (∫ t in Set.Icc (0 : Fin 2 → ℝ) (fun _ => n), background n (∑ k, t k • edge k)) / 2

/-- At every large enough size, every state's energy per electron is at least `bound`. -/
def Claim (bound : ℝ) : Prop :=
  ∀ᶠ n : ℕ in Filter.atTop, ∀ ψ, IsState (n ^ 2) (n ^ 2 / 2) ψ →
    n ^ 2 * bound ≤ energy (coulomb n) ψ
```

## Numerical facts

These assertions were checked in ball arithmetic. The proof assumes them, as the proposition `Facts` about exact real numbers, with their definitions in the namespace `Numerics`. A body of `...` stands for an array in the certificate.

```python
# LOWER BOUND, part 1: five matrix functions of r are positive semidefinite.
# 0: pair, 1: Fourier, 2: crowding weight, 3: multipliers, 4: one body (at r = 0 only).
def NA() -> Nat: ...
def NF() -> Nat: ...
def NG() -> Nat: ...
def NP() -> Nat: ...
def NC() -> Nat: ...
def ND() -> Nat: ...
def NT() -> Nat: ...
def NM() -> Nat: ...
def al(i: Nat) -> Real: ...
def dat(i: Nat, j: Nat) -> Real: ...
def deg(i: Nat) -> Nat: ...
def nt(i: Nat) -> Nat: ...
def tA(i: Nat, j: Nat) -> Nat: ...
def tB(i: Nat, j: Nat) -> Nat: ...
def tN(i: Nat, j: Nat) -> Nat: ...
def tC(i: Nat, j: Nat) -> Real: ...
def tF(i: Nat, j: Nat) -> Nat: ...
def tG(i: Nat, j: Nat) -> Nat: ...
def dim(i: Nat) -> Nat: ...
def wt(i: Nat, j: Nat) -> Real: ...
def grid(i: Nat, j: Nat) -> Real: ...
def lead(i: Nat) -> Nat: ...
def tlo() -> Real: ...
def thi() -> Real: ...
def ybd() -> Real: ...
def tdel() -> Real: ...
def teps() -> Real: ...

@table(2, NA())
def ex(p: Nat, a: Nat) -> Real:
    return 0 if a == 0 else (al(a) if p == 0 else 1 / (4 * al(a)))
@table(2, NF(), NA())
def cf(p: Nat, f: Nat, a: Nat) -> Real:
    return (real(1) if f == 0 else 0) if a == 0 else dat(f // 2, a) * (-2 * al(a)) ** (f % 2) / (1 if p == 0 else (2 * al(a)) ** (deg(f // 2) + 1))
def pq(q: Nat) -> Nat:
    return 1 if q == 1 else 0
def lin(p: Nat, i: Nat, k: Nat) -> Real:
    return grid(p, i) if k == 0 else (grid(p, i + 1) - grid(p, i) if k == 1 else 0)
def em(a: Real, b: Real, k: Nat) -> Real:
    return 1 if k == 0 else (-a if k == 1 else (a ** 2 / 2 - b if k == 2 else (a * b - a ** 3 / 6 if k == 3 else 4 * (a + b) ** 4 + (b ** 2 + b * (a + b) ** 2))))
@table(2 * NC(), NA(), 5)
def Em(c: Nat, a: Nat, k: Nat) -> Real:
    return exp(-ex(c % 2, a) * grid(c % 2, c // 2) ** 2) * em(2 * ex(c % 2, a) * grid(c % 2, c // 2) * lin(c % 2, c // 2, 1), ex(c % 2, a) * lin(c % 2, c // 2, 1) ** 2, k)
@table(2 * NC(), NF(), 5)
def Fm(c: Nat, f: Nat, k: Nat) -> Real:
    return sum((cf(c % 2, f, a) if k < 4 else abs(cf(c % 2, f, a))) * Em(c, a, k) for a in range(NA()))
@table(NP(), 2 * NC(), 5)
def Pm(n: Nat, c: Nat, k: Nat) -> Real:
    return (real(1) if k == 0 else 0) if n == 0 else (sum(Pm(n - 1, c, j) * lin(c % 2, c // 2, k - j) for j in range(k + 1)) if k < 4 else sum(abs(Pm(n - 1, c, j)) * sum(abs(lin(c % 2, c // 2, 4 - l)) for l in range(j + 1)) for j in range(5)))
@table(2 * NC(), NP(), NG(), 5)
def Gm(c: Nat, n: Nat, f: Nat, k: Nat) -> Real:
    return sum(Pm(n, c, j) * Fm(c, f, k - j) for j in range(k + 1)) if k < 4 else sum(abs(Pm(n, c, j)) * sum(abs(Fm(c, f, 4 - l)) for l in range(j + 1)) for j in range(5))
def Tm(q: Nat, c: Nat, t: Nat, k: Nat) -> Real:
    return sum(Gm(c, tN(q, t), tG(q, t), j) * Fm(c, tF(q, t), k - j) for j in range(k + 1)) if k < 4 else sum(abs(Gm(c, tN(q, t), tG(q, t), j)) * sum(abs(Fm(c, tF(q, t), 4 - l)) for l in range(j + 1)) for j in range(5))
def cnt0(q: Nat, a: Nat, b: Nat, n: Nat) -> Nat:
    return sum(1 if tA(q, t) == a and tB(q, t) == b else 0 for t in range(n))
@table(5, ND(), ND())
def cnt(q: Nat, a: Nat, b: Nat) -> Nat:
    return cnt0(q, a, b, nt(q))
@table(5, ND(), ND(), NM())
def idx(q: Nat, a: Nat, b: Nat, m: Nat) -> Nat:
    return sum(t if (tA(q, t) == a and tB(q, t) == b) and cnt0(q, a, b, t) == m else 0 for t in range(nt(q)))
def ent(q: Nat, c: Nat, a: Nat, b: Nat, k: Nat) -> Real:
    return sum(tC(q, idx(q, a, b, m)) * Tm(q, c, idx(q, a, b, m), k) for m in range(cnt(q, a, b)))
def err(q: Nat, c: Nat, a: Nat, b: Nat) -> Real:
    return sum(abs(tC(q, idx(q, a, b, m))) * Tm(q, c, idx(q, a, b, m), 4) for m in range(cnt(q, a, b)))
@table(NC(), 2)
def mom(i: Nat, n: Nat) -> Real:
    return (thi() ** (2 * n + 1) * boys(n, (thi() * grid(0, i)) ** 2) - tlo() ** (2 * n + 1) * boys(n, (tlo() * grid(0, i)) ** 2)) / sqrt(pi) if tlo() * grid(0, i) < 7 else 0
def cou(i: Nat, k: Nat) -> Real:
    return mom(i, 0) if k == 0 else (-2 * mom(i, 1) * grid(0, i) * lin(0, i, 1) if k == 1 else (-mom(i, 1) * lin(0, i, 1) ** 2 if k == 2 else 0))
def tlim(q: Nat, t: Nat) -> Real:
    return sum(tC(q, t) * cf(pq(q), tF(q, t), a) * cf(pq(q), tG(q, t), b) if tN(q, t) == 0 and a == lead(q) and b == 0 else 0 for a in range(NA()) for b in range(NA()))
def tlin(q: Nat, t: Nat) -> Real:
    return sum(tC(q, t) * cf(pq(q), tF(q, t), a) * cf(pq(q), tG(q, t), b) if tN(q, t) == 1 and a == lead(q) and b == 0 and q == 0 else 0 for a in range(NA()) for b in range(NA()))
@table(4)
def ttot(q: Nat) -> Real:
    return sum(abs(tlin(q, t)) for t in range(nt(q)))
def rate(q: Nat, a: Nat, b: Nat) -> Real:
    return ex(pq(q), a) + ex(pq(q), b) - ex(pq(q), lead(q))
def terr(q: Nat, t: Nat) -> Real:
    return sum(0 if tN(q, t) == 0 and a == lead(q) and b == 0 else 0 if tN(q, t) == 1 and a == lead(q) and b == 0 and q == 0 else abs(tC(q, t) * cf(pq(q), tF(q, t), a) * cf(pq(q), tG(q, t), b)) * (grid(pq(q), NC()) ** tN(q, t) * exp(-rate(q, a, b) * grid(pq(q), NC()) ** 2)) for a in range(NA()) for b in range(NA()))
def errT(q: Nat, a: Nat, b: Nat) -> Real:
    return sum(terr(q, idx(q, a, b, m)) for m in range(cnt(q, a, b)))
assert 0 < tlo() and tlo() <= thi() and 0 < NC() and NG() <= NF() and 2 < NA() and all(0 < al(a) for a in range(NA()))
assert all(grid(p, 0) == 0 and 0 < grid(p, NC()) and all(0 <= grid(p, i) and 0 <= lin(p, i, 1) for i in range(NC())) for p in range(2))
assert all(0 < dim(q) and all(0 < wt(q, a) for a in range(dim(q))) and all(tA(q, t) < dim(q) and tB(q, t) < dim(q) for t in range(nt(q))) for q in range(5))
assert all((tN(q, t) == 0 and a == lead(q) and b == 0) or (tN(q, t) == 1 and a == lead(q) and b == 0 and q == 0) or (tC(q, t) == 0 or cf(pq(q), tF(q, t), a) == 0 or cf(pq(q), tG(q, t), b) == 0) or tN(q, t) <= 2 * rate(q, a, b) * grid(pq(q), NC()) ** 2 for q in range(4) for t in range(nt(q)) for a in range(NA()) for b in range(NA()))
assert all(psd(dim(q), lambda a, b: sum(tlim(q, idx(q, a, b, m)) for m in range(cnt(q, a, b))) - (tdel() * ttot(q) if a == b else 0) - (sum((abs(errT(q, a, e)) + abs(errT(q, e, a))) * wt(q, a) / wt(q, e) / 2 for e in range(dim(q))) if a == b else 0)) for q in range(4))
assert all((q == 4 and 0 < i) or psd(dim(q), lambda a, b: sum(ent(q, 2 * i + pq(q), a, b, k) + (2 * cou(i, k) if b == 0 and a == 0 and q == 0 else 0) for k in range(K + 1)) - (sum((abs(err(q, 2 * i + pq(q), a, e)) + abs(err(q, 2 * i + pq(q), e, a))) * wt(q, a) / wt(q, e) / 2 for e in range(dim(q))) if a == b else 0)) for i in range(NC()) for q in range(5) for K in range(4))

# LOWER BOUND, part 2: the terms of these matrices group into exact identities.
def nm() -> Nat: ...
def sp(i: Nat) -> Nat: ...
def bs(i: Nat) -> Nat: ...
def sg(i: Nat) -> Nat: ...
def hf(i: Nat) -> Nat: ...
def mA(i: Nat) -> Real: ...
def mB(i: Nat) -> Real: ...
def mC(i: Nat) -> Real: ...
def NL() -> Nat: ...
def NW() -> Nat: ...
def NV() -> Nat: ...
def kG(i: Nat) -> Nat: ...
def kC(i: Nat) -> Real: ...
def lA(i: Nat) -> Nat: ...
def lB(i: Nat) -> Nat: ...
def lC(i: Nat) -> Real: ...
def wS(i: Nat) -> Nat: ...
def wB(i: Nat) -> Nat: ...
def wG(i: Nat) -> Nat: ...
def wM(i: Nat) -> Nat: ...
def vA(i: Nat) -> Nat: ...
def vG(i: Nat) -> Nat: ...
def vM(i: Nat) -> Nat: ...
def mF(i: Nat) -> Nat: ...
def czero() -> Real: ...
def eone() -> Real: ...
def nd(x: Nat, y: Nat) -> Nat:
    return (x - y) + (y - x)
def dc(s: Nat, x: Nat) -> Real:
    return 2 * real(8 - x if s == 0 else x - 8)
def sw(a: Nat) -> Nat:
    return a if a == 0 or a == nm() else (a + nm() if a < nm() else a - nm())
def c0(y: Nat) -> Real:
    return real(1) if y < 2 else 0
NH = nt(1) + 5 * NL() + 6 * NW() + 4 * NV() + 9
assert 3 < nm() and (0 < nm() and bs(0) == 0 and (mA(0) == 1 and mB(0) == 0 and mC(0) == 0)) and (1 < nm() and bs(1) == 1 and (mA(1) == 1 and mB(1) == 0 and mC(1) == 0)) and sp(0) == 8 and sp(1) == 8 and hf(1) == 2 and all(dat(0, a) == 0 and dat(2, a) == 0 and dat(1, a) == (real(1) if a == 2 else 0) for a in range(NA()))
assert all(sp(2 + s) + 2 * s == 9 and sg(2 + s) == s and bs(2 + s) == 1 and (mA(2 + s) == 0 and mB(2 + s) == 0.5 and mC(2 + s) == 1) for s in range(2))
assert all(sg(a) < 2 and (bs(a) < nm() and bs(bs(a)) == bs(a) and (mA(bs(a)) == 1 and mB(bs(a)) == 0 and mC(bs(a)) == 0)) and (mA(a) == 0 or sp(a) == sp(bs(a))) and (mB(a) == 0 or sp(a) + 2 * sg(a) == sp(bs(a)) + 1) for a in range(nm()))
assert all(tA(1, k) < nm() and tB(1, k) < nm() and 0 < kG(k) and deg(kG(k)) == nd(sp(tA(1, k)), sp(tB(1, k))) and (tA(1, k) == tA(1, k) and tB(1, k) == tB(1, k) and tN(1, k) == nd(sp(tA(1, k)), sp(tB(1, k))) and tC(1, k) == kC(k) * (-1) ** (sp(tB(1, k)) - sp(tA(1, k))) and tF(1, k) == 2 * kG(k) and tG(1, k) == 0) and (tA(0, k) == tA(1, k) and tB(0, k) == sw(tB(1, k)) and tN(0, k) == nd(sp(tA(1, k)), sp(tB(1, k))) and tC(0, k) == -kC(k) * (-1) ** sp(tB(1, k)) and tF(0, k) == 2 * kG(k) and tG(0, k) == 0) and (tA(4, k) == tA(1, k) and tB(4, k) == tB(1, k) and tN(4, k) == nd(sp(tA(1, k)), sp(tB(1, k))) and tC(4, k) == -kC(k) and tF(4, k) == 2 * kG(k) and tG(4, k) == 0) for k in range(nt(1)))
assert all(lA(k) < nm() and lB(k) < nm() and sp(lB(k)) == sp(lA(k)) and (tA(0, nt(1) + 5 * k + 0) == lB(k) and tB(0, nt(1) + 5 * k + 0) == lA(k) and tN(0, nt(1) + 5 * k + 0) == 0 and tC(0, nt(1) + 5 * k + 0) == lC(k) and tF(0, nt(1) + 5 * k + 0) == 2 * hf(0) and tG(0, nt(1) + 5 * k + 0) == 0) and (tA(0, nt(1) + 5 * k + 1) == lB(k) and tB(0, nt(1) + 5 * k + 1) == 0 and tN(0, nt(1) + 5 * k + 1) == nd(sp(bs(lA(k))), 8) and tC(0, nt(1) + 5 * k + 1) == -lC(k) * mA(lA(k)) and tF(0, nt(1) + 5 * k + 1) == 2 * hf(bs(lA(k))) and tG(0, nt(1) + 5 * k + 1) == 0) and (tA(0, nt(1) + 5 * k + 2) == lB(k) and tB(0, nt(1) + 5 * k + 2) == 0 and tN(0, nt(1) + 5 * k + 2) == nd(sp(bs(lA(k))), 8) - 1 and tC(0, nt(1) + 5 * k + 2) == -lC(k) * mB(lA(k)) * dc(sg(lA(k)), sp(bs(lA(k)))) and tF(0, nt(1) + 5 * k + 2) == 2 * hf(bs(lA(k))) and tG(0, nt(1) + 5 * k + 2) == 0) and (tA(0, nt(1) + 5 * k + 3) == lB(k) and tB(0, nt(1) + 5 * k + 3) == 0 and tN(0, nt(1) + 5 * k + 3) == nd(sp(bs(lA(k))), 8) + 1 and tC(0, nt(1) + 5 * k + 3) == -lC(k) * mB(lA(k)) and tF(0, nt(1) + 5 * k + 3) == 2 * hf(bs(lA(k))) + 1 and tG(0, nt(1) + 5 * k + 3) == 0) and (tA(0, nt(1) + 5 * k + 4) == lB(k) and tB(0, nt(1) + 5 * k + 4) == bs(lA(k)) and tN(0, nt(1) + 5 * k + 4) == 1 and tC(0, nt(1) + 5 * k + 4) == lC(k) * mB(lA(k)) and tF(0, nt(1) + 5 * k + 4) == 2 * hf(0) + 1 and tG(0, nt(1) + 5 * k + 4) == 0) and (tA(4, nt(1) + 3 * k + 0) == lB(k) and tB(4, nt(1) + 3 * k + 0) == lA(k) and tN(4, nt(1) + 3 * k + 0) == 0 and tC(4, nt(1) + 3 * k + 0) == lC(k) and tF(4, nt(1) + 3 * k + 0) == 0 and tG(4, nt(1) + 3 * k + 0) == 0) and (tA(4, nt(1) + 3 * k + 1) == lB(k) and tB(4, nt(1) + 3 * k + 1) == 0 and tN(4, nt(1) + 3 * k + 1) == 0 and tC(4, nt(1) + 3 * k + 1) == -lC(k) * mA(lA(k)) * c0(bs(lA(k))) and tF(4, nt(1) + 3 * k + 1) == 0 and tG(4, nt(1) + 3 * k + 1) == 0) and (tA(4, nt(1) + 3 * k + 2) == lB(k) and tB(4, nt(1) + 3 * k + 2) == nm() + sg(lA(k)) and tN(4, nt(1) + 3 * k + 2) == 0 and tC(4, nt(1) + 3 * k + 2) == -lC(k) * mC(lA(k)) and tF(4, nt(1) + 3 * k + 2) == 0 and tG(4, nt(1) + 3 * k + 2) == 0) for k in range(NL()))
assert all(wS(k) < 2 and (wB(k) < nm() and bs(wB(k)) == wB(k) and (mA(wB(k)) == 1 and mB(wB(k)) == 0 and mC(wB(k)) == 0)) and wM(k) + sp(wB(k)) == 15 + 2 * wS(k) and (tA(0, nt(1) + 5 * NL() + 6 * k + 0) == 3 - wS(k) and tB(0, nt(1) + 5 * NL() + 6 * k + 0) == sw(wB(k)) and tN(0, nt(1) + 5 * NL() + 6 * k + 0) == nd(wM(k), 8) and tC(0, nt(1) + 5 * NL() + 6 * k + 0) == 2 * (-1) ** sp(wB(k)) and tF(0, nt(1) + 5 * NL() + 6 * k + 0) == 2 * wG(k) and tG(0, nt(1) + 5 * NL() + 6 * k + 0) == 0) and (tA(0, nt(1) + 5 * NL() + 6 * k + 1) == 1 and tB(0, nt(1) + 5 * NL() + 6 * k + 1) == sw(wB(k)) and tN(0, nt(1) + 5 * NL() + 6 * k + 1) == nd(wM(k), 8) - 1 and tC(0, nt(1) + 5 * NL() + 6 * k + 1) == (-1) ** sp(wB(k)) * dc(wS(k), wM(k)) and tF(0, nt(1) + 5 * NL() + 6 * k + 1) == 2 * wG(k) and tG(0, nt(1) + 5 * NL() + 6 * k + 1) == 0) and (tA(0, nt(1) + 5 * NL() + 6 * k + 2) == 1 and tB(0, nt(1) + 5 * NL() + 6 * k + 2) == sw(wB(k)) and tN(0, nt(1) + 5 * NL() + 6 * k + 2) == nd(wM(k), 8) + 1 and tC(0, nt(1) + 5 * NL() + 6 * k + 2) == (-1) ** sp(wB(k)) and tF(0, nt(1) + 5 * NL() + 6 * k + 2) == 2 * wG(k) + 1 and tG(0, nt(1) + 5 * NL() + 6 * k + 2) == 0) and (tA(0, nt(1) + 5 * NL() + 6 * k + 3) == nm() and tB(0, nt(1) + 5 * NL() + 6 * k + 3) == sw(wB(k)) and tN(0, nt(1) + 5 * NL() + 6 * k + 3) == nd(wM(k), 8) + 1 and tC(0, nt(1) + 5 * NL() + 6 * k + 3) == -((-1) ** sp(wB(k))) and tF(0, nt(1) + 5 * NL() + 6 * k + 3) == 2 * wG(k) and tG(0, nt(1) + 5 * NL() + 6 * k + 3) == 2 * hf(0) + 1) and (tA(0, nt(1) + 5 * NL() + 6 * k + 4) == nm() and tB(0, nt(1) + 5 * NL() + 6 * k + 4) == 0 and tN(0, nt(1) + 5 * NL() + 6 * k + 4) == nd(wM(k), 8) + (nd(sp(wB(k)), 8) - 1) and tC(0, nt(1) + 5 * NL() + 6 * k + 4) == (-1) ** sp(wB(k)) * dc(wS(k), sp(wB(k))) and tF(0, nt(1) + 5 * NL() + 6 * k + 4) == 2 * wG(k) and tG(0, nt(1) + 5 * NL() + 6 * k + 4) == 2 * hf(wB(k))) and (tA(0, nt(1) + 5 * NL() + 6 * k + 5) == nm() and tB(0, nt(1) + 5 * NL() + 6 * k + 5) == 0 and tN(0, nt(1) + 5 * NL() + 6 * k + 5) == nd(wM(k), 8) + (nd(sp(wB(k)), 8) + 1) and tC(0, nt(1) + 5 * NL() + 6 * k + 5) == (-1) ** sp(wB(k)) and tF(0, nt(1) + 5 * NL() + 6 * k + 5) == 2 * wG(k) and tG(0, nt(1) + 5 * NL() + 6 * k + 5) == 2 * hf(wB(k)) + 1) for k in range(NW()))
assert all(vA(k) < nm() and (mA(vA(k)) == 0 and mB(vA(k)) == 1 and mC(vA(k)) == 0) and vM(k) + sp(bs(vA(k))) == 15 + 2 * sg(vA(k)) and (tA(0, nt(1) + 5 * NL() + 6 * NW() + 4 * k + 0) == 3 - sg(vA(k)) and tB(0, nt(1) + 5 * NL() + 6 * NW() + 4 * k + 0) == bs(vA(k)) and tN(0, nt(1) + 5 * NL() + 6 * NW() + 4 * k + 0) == nd(vM(k), 8) and tC(0, nt(1) + 5 * NL() + 6 * NW() + 4 * k + 0) == 2 and tF(0, nt(1) + 5 * NL() + 6 * NW() + 4 * k + 0) == 2 * vG(k) and tG(0, nt(1) + 5 * NL() + 6 * NW() + 4 * k + 0) == 0) and (tA(0, nt(1) + 5 * NL() + 6 * NW() + 4 * k + 1) == 1 and tB(0, nt(1) + 5 * NL() + 6 * NW() + 4 * k + 1) == bs(vA(k)) and tN(0, nt(1) + 5 * NL() + 6 * NW() + 4 * k + 1) == nd(vM(k), 8) - 1 and tC(0, nt(1) + 5 * NL() + 6 * NW() + 4 * k + 1) == 1 * dc(sg(vA(k)), vM(k)) and tF(0, nt(1) + 5 * NL() + 6 * NW() + 4 * k + 1) == 2 * vG(k) and tG(0, nt(1) + 5 * NL() + 6 * NW() + 4 * k + 1) == 0) and (tA(0, nt(1) + 5 * NL() + 6 * NW() + 4 * k + 2) == 1 and tB(0, nt(1) + 5 * NL() + 6 * NW() + 4 * k + 2) == bs(vA(k)) and tN(0, nt(1) + 5 * NL() + 6 * NW() + 4 * k + 2) == nd(vM(k), 8) + 1 and tC(0, nt(1) + 5 * NL() + 6 * NW() + 4 * k + 2) == 1 and tF(0, nt(1) + 5 * NL() + 6 * NW() + 4 * k + 2) == 2 * vG(k) + 1 and tG(0, nt(1) + 5 * NL() + 6 * NW() + 4 * k + 2) == 0) and (tA(0, nt(1) + 5 * NL() + 6 * NW() + 4 * k + 3) == 1 and tB(0, nt(1) + 5 * NL() + 6 * NW() + 4 * k + 3) == vA(k) and tN(0, nt(1) + 5 * NL() + 6 * NW() + 4 * k + 3) == nd(vM(k), 8) and tC(0, nt(1) + 5 * NL() + 6 * NW() + 4 * k + 3) == 1 and tF(0, nt(1) + 5 * NL() + 6 * NW() + 4 * k + 3) == 2 * vG(k) and tG(0, nt(1) + 5 * NL() + 6 * NW() + 4 * k + 3) == 0) for k in range(NV()))
assert (tA(0, nt(1) + 5 * NL() + 6 * NW() + 4 * NV() + 0) == nm() and tB(0, nt(1) + 5 * NL() + 6 * NW() + 4 * NV() + 0) == 0 and tN(0, nt(1) + 5 * NL() + 6 * NW() + 4 * NV() + 0) == 0 and tC(0, nt(1) + 5 * NL() + 6 * NW() + 4 * NV() + 0) == 1 and tF(0, nt(1) + 5 * NL() + 6 * NW() + 4 * NV() + 0) == mF(3) and tG(0, nt(1) + 5 * NL() + 6 * NW() + 4 * NV() + 0) == 0) and (tA(0, nt(1) + 5 * NL() + 6 * NW() + 4 * NV() + 1) == 1 and tB(0, nt(1) + 5 * NL() + 6 * NW() + 4 * NV() + 1) == sw(1) and tN(0, nt(1) + 5 * NL() + 6 * NW() + 4 * NV() + 1) == 0 and tC(0, nt(1) + 5 * NL() + 6 * NW() + 4 * NV() + 1 … (3390 more characters)
assert nt(2) == 2 * (2 * nm()) and nt(3) == 3 and (tA(3, 0) == 0 and tB(3, 0) == 0 and tN(3, 0) == 0 and tC(3, 0) == 1 and tF(3, 0) == mF(0) and tG(3, 0) == 0) and (tA(3, 1) == 0 and tB(3, 1) == 1 and tN(3, 1) == 0 and tC(3, 1) == 2 and tF(3, 1) == mF(1) and tG(3, 1) == 0) and (tA(3, 2) == 1 and tB(3, 2) == 1 and tN(3, 2) == 0 and tC(3, 2) == 1 and tF(3, 2) == mF(2) and tG(3, 2) == 0)
assert nt(4) == nt(1) + 3 * NL() + 3 and nt(0) == NH + NH and dim(0) == 2 * nm() and all((tA(0, NH + t) == sw(tA(0, t)) and tB(0, NH + t) == sw(tB(0, t)) and tN(0, NH + t) == tN(0, t) and tC(0, NH + t) == tC(0, t) and tF(0, NH + t) == tF(0, t) and tG(0, NH + t) == tG(0, t)) for t in range(NH))
def lowerE(eta: Real, tau: Real) -> Real:
    b = pi / (76.18 * (38.09 * sqrt(3)))
    return eone() - (tlo() + (2 - eta) * b / tlo()) / sqrt(pi) + (czero() - 100 * teps()) / al(2) * eta * b / (1 + tau)
assert 0 <= czero() - 100 * teps() and tlo() <= sqrt(al(2))
assert 0 < tdel() and 0 < teps() and 1 <= ybd() and 2 <= 2 * (ex(0, lead(0)) - al(2) / 100) * grid(0, NC()) ** 2 and grid(0, NC()) ** 2 * exp(-(ex(0, lead(0)) - al(2) / 100) * grid(0, NC()) ** 2) / tdel() * ybd() ** 2 * ttot(0) <= 2 * teps()
assert all(tlin(0, t) == 0 or (tB(0, t) < nm() and bs(tB(0, t)) == tB(0, t)) or (nm() < tB(0, t) and bs(tB(0, t) - nm()) == tB(0, t) - nm()) for t in range(nt(0)))
assert all((tA(2, 2 * k + 0) == k and tB(2, 2 * k + 0) == k and tN(2, 2 * k + 0) == 0 and tC(2, 2 * k + 0) == ybd() and tF(2, 2 * k + 0) == 2 * hf(0) and tG(2, 2 * k + 0) == 0) and (tA(2, 2 * k + 1) == k and tB(2, 2 * k + 1) == k and tN(2, 2 * k + 1) == nd(sp(bs(k // 2)), 8) and tC(2, 2 * k + 1) == (-1) ** k and tF(2, 2 * k + 1) == 2 * hf(bs(k // 2)) and tG(2, 2 * k + 1) == 0) for k in range(2 * nm()))
assert -0.024941733 <= show(lowerE(0.999999999999, 0.000000000001))

# UPPER BOUND: a Gaussian phonon state, with rare defects moved to reserved lanes.
def uM() -> Nat: ...
def uA(p: Nat, x: Nat, y: Nat, k: Nat, m: Nat) -> Real: ...
def udel() -> Real: ...
def fh(m: Nat) -> Real: ...
def fw(m: Nat) -> Real: ...
def blo(k: Nat) -> Real: ...
def bhi(k: Nat) -> Real: ...
def bw(k: Nat) -> Real: ...
def tT() -> Real: ...
def tU() -> Real: ...
def uN() -> Nat: ...
def node(i: Nat) -> Real: ...
@table(2, 2, 2, 2, 2 * uM(), 2 * uM())
def cv(p: Nat, q: Nat, k: Nat, l: Nat, x: Nat, y: Nat) -> Real:
    return sum(sum(uA(p, a, b, k, m) * uA(q, c, d, l, m) for m in range(2)) if a + x == c + uM() and b + y == d + uM() else 0 for a in range(uM()) for b in range(uM()) for c in range(uM()) for d in range(uM()))
def kron(k: Nat, l: Nat, x: Nat, y: Nat) -> Real:
    return real(1) if k == l and x == uM() and y == uM() else 0
def ucov(k: Nat, l: Nat, x: Nat, y: Nat) -> Real:
    return cv(0, 0, k, l, x, y) + udel() * kron(k, l, x, y)
@table(2, 2, 2 * uM(), 2 * uM())
def rel(k: Nat, l: Nat, x: Nat, y: Nat) -> Real:
    return ucov(k, l, uM(), uM()) + ucov(l, k, uM(), uM()) - ucov(k, l, x, y) - ucov(l, k, x, y)
def kap(k: Nat) -> Real:
    return cv(1, 1, k, k, uM(), uM()) + sum((kron(k, l, x, y) - cv(1, 0, k, l, x, y)) ** 2 for x in range(2 * uM()) for y in range(2 * uM()) for l in range(2)) / udel()
def var(m: Nat) -> Real:
    return ucov(m, m, uM(), uM()) if m < 2 else rel(0, 0, uM() + 1, uM())
def updf(m: Nat) -> Real:
    return exp(-fh(m) ** 2 / (2 * var(m))) / sqrt(2 * pi * var(m))
pbad = sum(updf(m) * (2 * var(m) / fh(m)) for m in range(3))
qsup = prod(1 / (2 * (bhi(k) - blo(k) - 2 * bw(k))) for k in range(2))
ukin = 1 / 4 * sum(kap(k) for k in range(2)) + sum(pi ** 2 / 4 * (real(1) if m < 2 else 2) * (updf(m) * (1.01 / fw(m) * 2)) for m in range(3)) + pbad * sum(2.02 / bw(k) / (bhi(k) - blo(k) - 2 * bw(k)) for k in range(2))
def gf(t: Real, x: Real, y: Real, a: Real, b: Real, c: Real) -> Real:
    s = t ** 2
    d = 1 + 2 * s * (a + b) + 4 * t ** 4 * (a * b - c ** 2)
    return exp(-s * ((1 + 2 * s * b) * x ** 2 + (1 + 2 * s * a) * y ** 2 - 4 * s * c * x * y) / d) / sqrt(d)
@table(2 * uM(), 2 * uM())
def px(x: Nat, y: Nat) -> Real:
    return (real(x) - uM()) * 76.18 + (real(y) - uM()) * 38.09
@table(2 * uM())
def py(y: Nat) -> Real:
    return (real(y) - uM()) * (38.09 * sqrt(3))
def near(t: Real) -> Real:
    return sum(gf(t, px(x, y), py(y), rel(0, 0, x, y), rel(1, 1, x, y), rel(0, 1, x, y)) - gf(t, px(x, y), py(y), 2 * var(0), 2 * var(1), 0) for x in range(2 * uM()) for y in range(2 * uM()))
def th0(a: Real, s: Real) -> Real:
    return 2 * (sum(exp(-pi * a * real(n) ** 2) for n in range(8)) + s * (exp(-pi * a * 64) * (1 / (1 - exp(-pi * a))))) - 1
def th1(a: Real, s: Real) -> Real:
    return 1 / sqrt(a) * th0(1 / a, s) if a < 1 else th0(a, s)
def iso(t: Real) -> Real:
    u = 1 + 4 * t ** 2 * var(0)
    v = 1 + 4 * t ** 2 * var(1)
    a = t ** 2 / u * 38.09 ** 2 / pi
    b = t ** 2 / v * (38.09 * sqrt(3)) ** 2 / pi
    return (th1(4 * a, 1) * th1(4 * b, 1) + (th1(a, 1) - th1(4 * a, 0)) * (th1(b, 1) - th1(4 * b, 0))) / sqrt(u * v)
def LS(t: Real, u: Real, v: Real) -> Real:
    return (1 + (2 * u + sqrt(pi) / t) / 76.18) * (1 + (2 * v + sqrt(pi) / t) / (38.09 * sqrt(3)))
def eC(t: Real) -> Real:
    return t ** 2 * (2 * pbad * 324824 + 6400 * exp(-12.5)) if t <= tT() else 2 * pbad * (0.5 if t <= tU() else qsup * (pi / (0.96 * t) ** 2))
def eS(t: Real) -> Real:
    return t / 2 if t <= tT() else (t if t <= tU() else 0.28 * t)
def eW(t: Real, w: Real) -> Real:
    return 0 if t <= tT() else w
def eD(t: Real) -> Real:
    return 0 if t <= tT() else 2 * pbad * (0.5 if t <= tU() else 0)
def sig(t: Real) -> Real:
    return iso(t) + near(t) + eC(t) * LS(eS(t), eW(t, 114.27), eW(t, 131.94)) + eD(t) * LS(t, 0, 0)
ub = pi / (76.18 * (38.09 * sqrt(3)))
def piece(a: Real, b: Real) -> Real:
    return b ** 2 * sig(b) * (1 / a - 1 / b) - (b - a) if a < 0.025 else (sig(a) - 1) * (b - a)
utail = 4 * real(uM()) ** 2 + LS(0.01, 0, 0) + 2 * pbad * qsup * pi / 0.96 ** 2 * LS(0.28, 114.27, 131.94)
upot = sum(piece(node(i), node(i + 1)) for i in range(uN())) + utail / node(uN())
ueta = 0.9999999999999999999999999
upperE = ukin / 2 + (upot - (2 * ueta - 1) * ub / node(0) + 10000000000 * node(0)) / sqrt(pi)
assert 1 < uM() and 0 < udel() and ucov(0, 1, uM(), uM()) + ucov(1, 0, uM(), uM()) == 0 and tT() * 808 <= 1 and tU() < 1
assert all(0 < fh(m) and 0 < fw(m) and 1 <= var(m) and var(m) <= 300 for m in range(3))
assert all(0 <= blo(k) and 0 < bw(k) and 0 < bhi(k) - blo(k) - 2 * bw(k) for k in range(2))
assert fh(0) + fw(0) <= 76.18 and fh(1) + fw(1) <= blo(1) and fh(2) + fw(2) <= 76.18 and blo(1) <= 65.97 and bhi(0) <= 38.09 and bhi(1) <= 65.97
assert all((x == uM() and y == uM()) or (0 <= rel(0, 0, x, y) + rel(1, 1, x, y) and 1 <= rel(0, 0, x, y) * rel(1, 1, x, y) - rel(0, 1, x, y) ** 2) for x in range(2 * uM()) for y in range(2 * uM()))
assert 0 < node(0) and node(0) * 1120 <= 1 and 1 <= node(uN()) and all(0 < node(i) and node(i) <= node(i + 1) for i in range(uN()))
assert 0 <= show(pbad) and 0 <= qsup and 0 <= show(ukin) and 0 < upot
assert show(upperE) < -0.0242645428
```

The certificate's arrays, by value or by size: kG: 78; kC: 78; lA = [1, 1, 1, 1, 2, 2, 2, 3, 3, 3, 4, 4, 4, 5, 5, 5, 6, 6, 6, 7, 7, 7, 8, 9, 9, 9, 9, 10, 10, 10, 10, 11]; lB = [0, 1, 9, 10, 2, 4, 6, 3, 5, 7, 2, 4, 6, 3, 5, 7, 2, 4, 6, 3, 5, 7, 8, 0, 1, 9, 10, 0, 1, 9, 10, 11]; lC: 32; wS = [0, 0, 0, 0, 0, 0, 1, 1, 1, 1, 1, 1]; wB = [0, 1, 4, 5, 6, 7, 0, 1, 4, 5, 6, 7]; wG = [49, 50, 51, 52, 53, 54, 49, 50, 52, 51, 54, 53]; wM = [7, 7, 6, 8, 6, 8, 9, 9, 8, 10, 8, 10]; vA = [8, 9, 10, 11]; vG = [55, 56, 56, 55]; vM = [6, 8, 8, 10]; tA: 5 × 670; tB: 5 × 670; tN: 5 × 670; tC: 5 × 670; tF: 5 × 670; tG: 5 × 670; uM = 15; uA: 2 × 15 × 15 × 2 × 2; udel = 32.0; fw = [0.37607347771796706, 0.37695293949470393, 0.5271162315286132]; fh = [75.80392652128204, 62.60456807653625, 75.6528837674714]; blo = [0.0, 62.98152101703096]; bhi = [38.08999999900001, 65.969999999]; bw = [0.5093757222930008, 0.408043223140971]; tT = 0.0009976371751115778; tU = 0.1443948542924652; node: 170259; uN = 170258; NA = 23; NF = 122; NG = 12; NP = 5; NC = 28000; ND = 24; NT = 0; NM = 54; al: 23; dat: 61 × 23; deg: 61; nt = [670, 78, 48, 3, 177]; dim = [24, 12, 24, 2, 14]; wt: 5 × 24; grid: 2 × 28001; lead = [1, 22, 1, 1, 1]; tlo = 0.002461275925439723; thi = 0.8414281963770017; ybd = 1000000000.0; tdel = 1e-13; teps = 1e-16; nm = 12; sp = [8, 8, 9, 7, 9, 7, 9, 7, 10, 8, 8, 6]; bs = [0, 1, 1, 1, 4, 5, 6, 7, 4, 4, 5, 5]; sg = [0, 0, 0, 1, 0, 0, 0, 0, 0, 1, 0, 1]; hf = [3, 2, 2, 2, 4, 4, 5, 5, 2, 2, 2, 2]; mA = [1, 1, 0, 0, 1, 1, 1, 1, 0, 0, 0, 0]; mB = [0.0, 0.0, 0.5, 0.5, 0.0, 0.0, 0.0, 0.0, 1.0, 1.0, 1.0, 1.0]; mC = [0, 0, 1, 1, 0, 0, 0, 0, 0, 0, 0, 0]; NL = 32; NW = 12; NV = 4; mF = [114, 116, 118, 120]; czero = 0.0012736592875342012; eone = -0.011690238305163803.

The calls to `show` printed:

```text
[-0.02494173297748468131019923 +/- 4.89e-28]
[2.073811096064506543772996e-6 +/- 2.05e-31]
[0.003738052071087415493007602 +/- 6.74e-29]
[-0.02426454282590503508596818 +/- 3.43e-19]
```

## Proof

Comments that start with `-->` or `/->` are Lean's own output: what is new in the first goal and its hypotheses before the next tactic, apart from very long entries. In them, … is a subterm that hasn't changed since that goal or hypothesis was last shown.

```lean
structure FL : Prop where
  f0 : (((0 : ℝ) < (Numerics.«tlo»)) ∧ (((Numerics.«tlo») ≤ (Numerics.«thi»)) ∧ (((0 : ℕ) < (Numerics.«NC»)) ∧ (((Numerics.«NG») ≤ (Numerics.«NF»)) ∧ (((2 : ℕ) < (Numerics.«NA»)) ∧ (∀ «a» : ℕ, «a» < (Numerics.«NA») → ((0 : ℝ) < (Numerics.«al» «a»))))))))
  f1 : (∀ «p» : ℕ, … (the rest restates the numerics in Lean)
structure FU : Prop where
  f0 : (((1 : ℕ) < (Numerics.«uM»)) ∧ (((0 : ℝ) < (Numerics.«udel»)) ∧ ((((Numerics.«ucov» (0 : ℕ) (1 : ℕ) (Numerics.«uM») (Numerics.«uM»)) + (Numerics.«ucov» (1 : ℕ) (0 : ℕ) (Numerics.«uM») (Numerics.«uM»))) = (0 : ℝ)) ∧ ((((Numerics.«tT») * (808 : ℝ)) ≤ (1 : ℝ)) ∧ … (the rest restates the numerics in Lean)

/-! ## Gaussian representation of the Coulomb energy -/
noncomputable section
namespace WC
open MeasureTheory Real Set Filter
open scoped RealInnerProductSpace

def ph (x k : ℂ) : ℂ := Complex.exp (Complex.I * (⟪x, k⟫ : ℝ))
def EE (b : ℝ) (x k : ℂ) : ℂ := (rexp (-b * ‖k‖^2) : ℝ) * ph x k
@[simp] lemma norm_ph (x k) : ‖ph x k‖ = 1 := Complex.norm_exp_I_mul_ofReal _
lemma ph_sub (x y k) : ph (x - y) k = ph x k * starRingEnd ℂ (ph y k) := by
  simp only [ph, ← Complex.exp_conj, ← Complex.exp_add, inner_sub_left, map_mul, Complex.conj_I, Complex.conj_ofReal]
  --> ⊢ Complex.exp (Complex.I * ↑(⟪x, k⟫ - ⟪y, k⟫)) = Complex.exp (Complex.I * ↑⟪x, k⟫ + -Complex.I * ↑⟪y, k⟫)
  push_cast; /-> ⊢ Complex.exp (Complex.I * (↑⟪x, k⟫ - ↑⟪y, k⟫)) = Complex.exp (Complex.I * ↑⟪x, k⟫ + -Complex.I * ↑⟪y, k⟫) -/ ring_nf
lemma gint {b : ℝ} (hb : 0 < b) : Integrable fun k : ℂ => rexp (-b * ‖k‖^2) := by
  apply Integrable.of_integral_ne_zero
  rw [GaussianFourier.integral_rexp_neg_mul_sq_norm hb]; positivity
lemma EE_int {b : ℝ} (hb : 0 < b) (x) {p : ℂ → ℂ} (hp : p.HasTemperateGrowth) :
    Integrable fun k => p k * EE b x k := by
  obtain ⟨m, C, h⟩ := hp.2 0
  --> m : ℕ;  C : ℝ;  h : ∀ (x : ℂ), ‖iteratedFDeriv ℝ 0 p x‖ ≤ C * (1 + ‖x‖) ^ m
  have hc := hp.1.continuous
  --> hc : Continuous p
  simp only [norm_iteratedFDeriv_zero] at h
  --> h : ∀ (x : ℂ), ‖p x‖ ≤ C * (1 + ‖x‖) ^ m
  refine ((gint (half_pos hb)).const_mul (|C| * rexp (m^2/(2*b)))).mono' (Continuous.aestronglyMeasurable (by unfold EE ph; fun_prop)) (ae_of_all _ fun k => ?_)
  --> k : ℂ  ⊢ ‖p k * EE b x k‖ ≤ |C| * rexp (↑m ^ 2 / (2 * b)) * rexp (-(b / 2) * ‖k‖ ^ 2)
  simp only [EE, norm_mul, norm_ph, Complex.norm_real, norm_eq_abs, abs_exp, mul_one]
  --> ⊢ ‖p k‖ * rexp (-b * ‖k‖ ^ 2) ≤ |C| * rexp (↑m ^ 2 / (2 * b)) * rexp (-(b / 2) * ‖k‖ ^ 2)
  calc _ ≤ |C| * rexp ‖k‖ ^ m * rexp (-b * ‖k‖^2) := by
        gcongr; refine (h k).trans ?_; gcongr
        --> ⊢ C ≤ |C|
        · exact le_abs_self _
        --> ⊢ 1 + ‖k‖ ≤ rexp ‖k‖
        · linarith [add_one_le_exp ‖k‖]
    _ ≤ _ := by
      simp only [mul_assoc, ← exp_nat_mul, ← exp_add]; gcongr 2
      --> ⊢ ↑m * ‖k‖ + -b * ‖k‖ ^ 2 ≤ ↑m ^ 2 / (2 * b) + -(b / 2) * ‖k‖ ^ 2
      have : m * ‖k‖ - b/2*‖k‖^2 ≤ m^2/(2*b) := by
        rw [le_div_iff₀ (by positivity)]; /-> ⊢ (↑m * ‖k‖ - b / 2 * ‖k‖ ^ 2) * (2 * b) ≤ ↑m ^ 2 -/ nlinarith [sq_nonneg (m - b*‖k‖)]
      linarith
lemma hecke0 {b : ℝ} (hb : 0 < b) (x : ℂ) (L : ℂ →L[ℝ] ℂ) (hL : L 1 ^ 2 + L Complex.I ^ 2 = 0) (n : ℕ) :
    ∫ k, L k ^ n * EE b x k = (Complex.I / (2*b) * L x)^n * (π / b * rexp (-‖x‖^2/(4*b)) : ℝ) := by
  have hb' : (b:ℂ) ≠ 0 := by exact_mod_cast hb.ne'
  induction n with
  | zero =>
    --> ⊢ ∫ (k : ℂ), L k ^ 0 * EE b x k = (Complex.I / (2 * ↑b) * L x) ^ 0 * ↑(π / b * rexp (-‖x‖ ^ 2 / (4 * b)))
    have := GaussianFourier.integral_cexp_neg_mul_sq_norm_add (b := b) hb Complex.I x
    --> this : ∫ (v : ℂ), Complex.exp (-↑b * ↑‖v‖ ^ 2 + Complex.I * ↑⟪x, v⟫) = (↑π / ↑b) ^ (↑(Module.finrank ℝ ℂ) / 2) * Complex.exp (Complex.I ^ 2 * ↑‖x‖ ^ 2 / (4 * ↑b))
    simpa [EE, ph, Complex.exp_add] using this
  | succ n ih =>
    --> ih : ∫ (k : ℂ), L k ^ n * EE b x k = (Complex.I / (2 * ↑b) * L x) ^ n * ↑(π / b * rexp (-‖x‖ ^ 2 / (4 * b)))
    --> ⊢ ∫ (k : ℂ), L k ^ (n + 1) * EE b x k = (Complex.I / (2 * ↑b) * L x) ^ (n + 1) * …
    have tL := L.hasTemperateGrowth
    --> tL : Function.HasTemperateGrowth ⇑L
    let p (v k : ℂ) : ℂ := n * L k ^ (n-1) * L v + L k ^ n * (-2*b*(⟪v,k⟫:ℝ) + Complex.I * (⟪x,v⟫:ℝ))
    have ip (v) : Integrable fun k => p v k * EE b x k := by
      have : (fun k => ((⟪v,k⟫:ℝ):ℂ)).HasTemperateGrowth := (Complex.ofRealCLM.comp (innerSL ℝ v)).hasTemperateGrowth
      exact EE_int hb x (by simp only [p]; /-> ⊢ Function.HasTemperateGrowth fun k => ↑n * L k ^ (n - 1) * L v + L k ^ n * (-2 * ↑b * ↑⟪v, k⟫ + Complex.I * ↑⟪x, v⟫) -/ fun_prop)
    have iL (n : ℕ) := EE_int hb x (p := fun k => L k ^ n) (by fun_prop)
    --> iL : ∀ (n : ℕ), Integrable (fun k => L k ^ n * EE b x k) volume
    have z (v) : ∫ k, p v k * EE b x k = 0 := by
      have := integral_bilinear_hasLineDerivAt_right_eq_neg_left_of_integrable (μ := volume) (f := fun _ => 1) (f' := fun _ => 0) (g := fun k => L k ^ n * EE b x k) (g' := fun k => p v k * EE b x k) (v := v) (B := ContinuousLinearMap.mul ℝ ℂ) (by simp) (by simpa using ip v) (by simpa using iL n) (fun _ _ => by unfold HasLineDerivAt; exact hasDerivAt_const _ _) ?_
      --> this : ∫ (x_1 : ℂ), ((ContinuousLinearMap.mul ℝ ℂ) 1) (p v x_1 * EE b x x_1) = -∫ (x_1 : ℂ), ((ContinuousLinearMap.mul ℝ ℂ) 0) (L x_1 ^ n * EE b x x_1)
      · simpa using this
      --> ⊢ ∀ x_1 ∈ tsupport fun x => 1, HasLineDerivAt ℝ (fun k => L k ^ n * EE b x k) (p v x_1 * EE b x x_1) x_1 v
      intro k _
      --> k : ℂ;  a✝ : k ∈ tsupport fun x => 1
      --> ⊢ HasLineDerivAt ℝ (fun k => L k ^ n * EE b x k) (p v k * EE b x k) k v
      have h : HasDerivAt (fun t : ℝ => k + t • v) v 0 := by simpa only [one_smul] using ((hasDerivAt_id' (0:ℝ)).smul_const v).const_add k
      refine (((L.hasFDerivAt.comp_hasDerivAt 0 h).fun_pow n).fun_mul ((h.norm_sq.const_mul (-b)).exp.ofReal_comp.fun_mul (((hasDerivAt_const _ x).inner ℝ h).ofReal_comp.const_mul Complex.I).cexp)).congr_deriv ?_
      --> ⊢ ↑n * (⇑L ∘ fun t => k + t • v) 0 ^ (n - 1) * L v * (↑(rexp (-b * ‖k + 0 • v‖ ^ 2)) * Complex.exp (Complex.I * ↑⟪x, k + 0 • v⟫)) + (⇑L ∘ fun t => k + t • v) 0 ^ n * (↑(rexp (-b * ‖k + 0 • v‖ ^ 2) * (-b * (2 * ⟪k + 0 • v, v⟫))) * Complex.exp (Complex.I * ↑⟪x, k + 0 • v⟫) + ↑(rexp (-b * ‖k + 0 • v‖ ^ 2)) * (Complex.exp (Complex.I * ↑⟪x, k + 0 • v⟫) * (Complex.I * ↑(⟪x, v⟫ + ⟪0, k + 0 • v⟫)))) = p v k * EE b x k
      simp only [p, EE, ph, Function.comp, zero_smul, add_zero, inner_zero_left, real_inner_comm v k]
      --> ⊢ ↑n * L k ^ (n - 1) * L v * (↑(rexp (-b * ‖k‖ ^ 2)) * Complex.exp (Complex.I * ↑⟪x, k⟫)) + L k ^ n * (↑(rexp (-b * ‖k‖ ^ 2) * (-b * (2 * ⟪v, k⟫))) * Complex.exp (Complex.I * ↑⟪x, k⟫) + ↑(rexp (-b * ‖k‖ ^ 2)) * (Complex.exp (Complex.I * ↑⟪x, k⟫) * (Complex.I * ↑⟪x, v⟫))) = (↑n * L k ^ (n - 1) * L v + L k ^ n * (-2 * ↑b * ↑⟪v, k⟫ + Complex.I * ↑⟪x, v⟫)) * (↑(rexp (-b * ‖k‖ ^ 2)) * Complex.exp (Complex.I * ↑⟪x, k⟫))
      push_cast; /-> ⊢ ↑n * L k ^ (n - 1) * L v * (Complex.exp (-↑b * ↑‖k‖ ^ 2) * Complex.exp (Complex.I * ↑⟪x, k⟫)) + L k ^ n * (Complex.exp (-↑b * ↑‖k‖ ^ 2) * (-↑b * (2 * ↑⟪v, k⟫)) * Complex.exp (Complex.I * ↑⟪x, k⟫) + Complex.exp (-↑b * ↑‖k‖ ^ 2) * …) = … * (Complex.exp (-↑b * ↑‖k‖ ^ 2) * Complex.exp (Complex.I * ↑⟪x, k⟫)) -/ ring
    have ex (k : ℂ) : L k = (⟪1,k⟫:ℝ) * L 1 + (⟪Complex.I,k⟫:ℝ) * L Complex.I := by
      rw [← Complex.real_smul, ← Complex.real_smul, ← map_smul, ← map_smul, ← map_add]; /-> ⊢ L k = L (⟪1, k⟫ • 1 + ⟪Complex.I, k⟫ • Complex.I) -/ simp
    have e (k) : L k ^ (n+1) * EE b x k = (Complex.I/(2*b)*L x) * (L k ^ n * EE b x k) - (L 1/(2*b) * (p 1 k * EE b x k) + L Complex.I/(2*b) * (p Complex.I k * EE b x k)) := by
      simp only [p, real_inner_comm _ x]; field_simp
      --> ⊢ L k ^ (n + 1) * EE b x k * 2 * ↑b = EE b x k * (Complex.I * L x * L k ^ n - (L 1 * (L 1 * ↑n * L k ^ (n - 1) + L k ^ n * (-(2 * ↑b * ↑⟪1, k⟫) + Complex.I * ↑⟪1, x⟫)) + L Complex.I * (↑n * L k ^ (n - 1) * L Complex.I + L k ^ n * (-(2 * ↑b * ↑⟪Complex.I, k⟫) + Complex.I * ↑⟪Complex.I, x⟫))))
      linear_combination (EE b x k) * (2*b*L k^n * ex k - Complex.I * L k^n * ex x + n*L k^(n-1) * hL)
    simp_rw [e]
    --> ⊢ ∫ (k : ℂ), Complex.I / (2 * ↑b) * L x * (L k ^ n * EE b x k) - (L 1 / (2 * ↑b) * (p 1 k * EE b x k) + L Complex.I / (2 * ↑b) * (p Complex.I k * EE b x k)) = …
    rw [integral_sub ((iL n).const_mul _) (((ip _).const_mul _).fun_add ((ip _).const_mul _)), integral_add ((ip _).const_mul _) ((ip _).const_mul _)]
    --> ⊢ (∫ (a : ℂ), Complex.I / (2 * ↑b) * L x * (L a ^ n * EE b x a)) - ((∫ (a : ℂ), L 1 / (2 * ↑b) * (p 1 a * EE b x a)) + ∫ (a : ℂ), L Complex.I / (2 * ↑b) * (p Complex.I a * EE b x a)) = …
    simp only [integral_const_mul, z, ih]; /-> ⊢ Complex.I / (2 * ↑b) * L x * ((Complex.I / (2 * ↑b) * L x) ^ n * …) - (L 1 / (2 * ↑b) * 0 + L Complex.I / (2 * ↑b) * 0) = (Complex.I / (2 * ↑b) * L x) ^ (n + 1) * ↑(π / b * rexp (-‖x‖ ^ 2 / (4 * b))) -/ ring

def Z (n : ℤ) (z : ℂ) : ℂ := z ^ n.toNat * starRingEnd ℂ z ^ (-n).toNat
lemma hecke {a : ℝ} (ha : 0 < a) (x : ℂ) (n : ℤ) : Integrable (fun k => Z n k * EE (1/(4*a)) x k) ∧
    ∫ k, Z n k * EE (1/(4*a)) x k = 2 * π * (2*a)^(n.natAbs+1) * Complex.I ^ n.natAbs * Z n x * (rexp (-a*‖x‖^2) : ℝ) := by
  obtain ⟨L, h, e⟩ : ∃ L : ℂ →L[ℝ] ℂ, L 1 ^ 2 + L Complex.I ^ 2 = 0 ∧ ∀ k, Z n k = L k ^ n.natAbs := by
    obtain ⟨m, rfl | rfl⟩ := n.eq_nat_or_neg
    --> m : ℕ  ⊢ ∃ L, L 1 ^ 2 + L Complex.I ^ 2 = 0 ∧ ∀ (k : ℂ), Z (↑m) k = L k ^ (↑m).natAbs
    · exact ⟨1, by simp, by simp [Z]⟩
    --> m : ℕ  ⊢ ∃ L, L 1 ^ 2 + L Complex.I ^ 2 = 0 ∧ ∀ (k : ℂ), Z (-↑m) k = L k ^ (-↑m).natAbs
    · exact ⟨Complex.conjCLE, by simp, by simp [Z]⟩
  have tL := L.hasTemperateGrowth
  --> tL : Function.HasTemperateGrowth ⇑L
  simp only [e]
  --> ⊢ Integrable (fun k => L k ^ n.natAbs * EE (1 / (4 * a)) x k) volume ∧ ∫ (k : ℂ), L k ^ n.natAbs * EE (1 / (4 * a)) x k = … * L x ^ n.natAbs * ↑(rexp (-a * ‖x‖ ^ 2))
  refine ⟨EE_int (by positivity) _ (by fun_prop), ?_⟩
  --> ⊢ ∫ (k : ℂ), L k ^ n.natAbs * EE (1 / (4 * a)) x k = 2 * ↑π * (2 * ↑a) ^ (n.natAbs + 1) * Complex.I ^ n.natAbs * L x ^ n.natAbs * ↑(rexp (-a * ‖x‖ ^ 2))
  have hb' : (a:ℂ) ≠ 0 := by exact_mod_cast ha.ne'
  rw [hecke0 (by positivity) x L h, show -‖x‖^2/(4*(1/(4*a))) = -a*‖x‖^2 by field_simp,
    show Complex.I / (2*((1/(4*a):ℝ):ℂ)) = (2*a)*Complex.I by push_cast; field_simp; /-> ⊢ 4 = 2 ^ 2 -/ ring]
  --> ⊢ (2 * ↑a * Complex.I * L x) ^ n.natAbs * ↑(π / (1 / (4 * a)) * rexp (-a * ‖x‖ ^ 2)) = …
  push_cast; field_simp; /-> ⊢ ↑a * … * 4 = 2 * (2 * ↑a) ^ (n.natAbs + 1) * Complex.I ^ n.natAbs * L x ^ n.natAbs -/ ring

def cx : Space ≃ₗᵢ[ℝ] ℂ := Complex.orthonormalBasisOneI.repr.symm
def g (t : ℝ) (x : Space) : ℝ := rexp (-t^2 * ‖x‖^2)
lemma g_pos (t x) : 0 < g t x := exp_pos _
lemma g_le (t x) : g t x ≤ 1 := by simp [g]; positivity
@[simp] lemma g_abs (t x) : |g t x| = g t x := abs_exp _
@[simp] lemma g_zero (t) : g t 0 = 1 := by simp [g]
@[fun_prop] lemma g_cont {X} [TopologicalSpace X] {t : X → ℝ} {x : X → Space} (h : Continuous t) (k : Continuous x) : Continuous fun a => g (t a) (x a) := by
  unfold g; fun_prop
lemma g_four {t : ℝ} (ht : 0 < t) (x y : Space) :
    Integrable (fun k => rexp (-(1/(4*t^2))*‖k‖^2) * ⟪ph (cx y) k, ph (cx x) k⟫) ∧
    ∫ k, rexp (-(1/(4*t^2))*‖k‖^2) * ⟪ph (cx y) k, ph (cx x) k⟫ = 4*π*(t^2 * g t (x-y)) := by
  obtain ⟨i, e⟩ := hecke (pow_pos ht 2) (cx (x-y)) 0
  --> i : Integrable (fun k => Z 0 k * EE (1 / (4 * t ^ 2)) (cx (x - y)) k) volume
  --> e : ∫ (k : ℂ), Z 0 k * EE (1 / (4 * t ^ 2)) (cx (x - y)) k = 2 * ↑π * (2 * ↑(t ^ 2)) ^ (Int.natAbs 0 + 1) * Complex.I ^ Int.natAbs 0 * Z 0 (cx (x - y)) * ↑(rexp (-t ^ 2 * ‖cx (x - y)‖ ^ 2))
  have this (k : ℂ) : rexp (-(1/(4*t^2))*‖k‖^2) * ⟪ph (cx y) k, ph (cx x) k⟫ = RCLike.re (Z 0 k * EE (1/(4*t^2)) (cx (x-y)) k) := by
    simp [Z, EE, ph_sub, -Complex.ofReal_exp]
  simp only [this]
  --> ⊢ Integrable (fun k => RCLike.re (Z 0 k * EE (1 / (4 * t ^ 2)) (cx (x - y)) k)) volume ∧ ∫ (k : ℂ), RCLike.re (Z 0 k * EE (1 / (4 * t ^ 2)) (cx (x - y)) k) = 4 * π * (t ^ 2 * g t (x - y))
  refine ⟨i.re, ?_⟩
  --> ⊢ ∫ (k : ℂ), RCLike.re (Z 0 k * EE (1 / (4 * t ^ 2)) (cx (x - y)) k) = 4 * π * (t ^ 2 * g t (x - y))
  rw [integral_re i, e, cx.norm_map]; simp [Z, g, -Complex.ofReal_exp, sq]; /-> ⊢ 2 * π * (2 * (t * t)) * rexp (-(t * t * (‖x - y‖ * ‖x - y‖))) = 4 * π * (t * t * rexp (-(t * t * (‖x - y‖ * ‖x - y‖)))) -/ ring
def SS {N} (t : ℝ) (x : Fin N → Space) := ∑ i, ∑ j, g t (x i - x j)
lemma SS_mono {N} (x : Fin N → Space) {s t : ℝ} (hs : 0 < s) (h : s ≤ t) : s^2 * SS s x ≤ t^2 * SS t x := by
  have k {t : ℝ} (ht : 0 < t) : Integrable (fun k => rexp (-(1/(4*t^2))*‖k‖^2) * ‖∑ i, ph (cx (x i)) k‖^2) ∧ ∫ k, rexp (-(1/(4*t^2))*‖k‖^2) * ‖∑ i, ph (cx (x i)) k‖^2 = 4*π*(t^2*SS t x) := by
    simp only [← real_inner_self_eq_norm_sq (Finset.sum _ _), inner_sum]
    --> ⊢ Integrable (fun k => rexp (-(1 / (4 * t ^ 2)) * ‖k‖ ^ 2) * ∑ i, ⟪∑ i, ph (cx (x i)) k, ph (cx (x i)) k⟫) volume ∧ ∫ (k : ℂ), rexp (-(1 / (4 * t ^ 2)) * ‖k‖ ^ 2) * ∑ i, ⟪∑ i, ph (cx (x i)) k, ph (cx (x i)) k⟫ = 4 * π * (t ^ 2 * SS t x)
    simp only [sum_inner, SS, Finset.mul_sum]
    --> ⊢ Integrable (fun k => ∑ x_1, ∑ i, rexp (-(1 / (4 * t ^ 2)) * ‖k‖ ^ 2) * ⟪ph (cx (x i)) k, ph (cx (x x_1)) k⟫) volume ∧ ∫ (k : ℂ), ∑ x_1, ∑ i, rexp (-(1 / (4 * t ^ 2)) * ‖k‖ ^ 2) * ⟪ph (cx (x i)) k, ph (cx (x x_1)) k⟫ = ∑ x_1, ∑ i, 4 * π * (t ^ 2 * g t (x x_1 - x i))
    have I (i) := integrable_finset_sum Finset.univ fun j _ => (g_four ht (x i) (x j)).1
    --> I : ∀ (i : Fin N), Integrable (fun a => ∑ i_1, rexp (-(1 / (4 * t ^ 2)) * ‖a‖ ^ 2) * ⟪ph (cx (x i_1)) a, ph (cx (x i)) a⟫) volume
    refine ⟨integrable_finset_sum _ fun i _ => I i, ?_⟩
    --> ⊢ ∫ (k : ℂ), ∑ x_1, ∑ i, rexp (-(1 / (4 * t ^ 2)) * ‖k‖ ^ 2) * ⟪ph (cx (x i)) k, ph (cx (x x_1)) k⟫ = ∑ x_1, ∑ i, 4 * π * (t ^ 2 * g t (x x_1 - x i))
    rw [integral_finset_sum _ fun i _ => I i]; congr! 1 with i
    --> i : Fin N;  a✝ : i ∈ Finset.univ
    --> ⊢ ∫ (a : ℂ), ∑ i_1, rexp (-(1 / (4 * t ^ 2)) * ‖a‖ ^ 2) * ⟪ph (cx (x i_1)) a, ph (cx (x i)) a⟫ = ∑ i_1, 4 * π * (t ^ 2 * g t (x i - x i_1))
    rw [integral_finset_sum _ fun j _ => (g_four ht _ _).1]; /-> ⊢ ∑ i_1, ∫ (a : ℂ), … = … -/ simp only [(g_four ht _ _).2]
  have := integral_mono (k hs).1 (k (hs.trans_le h)).1 fun k => by dsimp only; /-> k : ℂ  ⊢ rexp (-(1 / (4 * s ^ 2)) * ‖k‖ ^ 2) * ‖∑ i, ph (cx (x i)) k‖ ^ 2 ≤ rexp (-(1 / (4 * t ^ 2)) * ‖k‖ ^ 2) * ‖∑ i, ph (cx (x i)) k‖ ^ 2 -/ gcongr
  --> this : ∫ (x_1 : ℂ), rexp (-(1 / (4 * s ^ 2)) * ‖x_1‖ ^ 2) * ‖∑ i, ph (cx (x i)) x_1‖ ^ 2 ≤ ∫ (x_1 : ℂ), rexp (-(1 / (4 * t ^ 2)) * ‖x_1‖ ^ 2) * ‖∑ i, ph (cx (x i)) x_1‖ ^ 2
  rw [(k hs).2, (k (hs.trans_le h)).2] at this
  --> this : 4 * π * (s ^ 2 * SS s x) ≤ 4 * π * (t ^ 2 * SS t x)
  exact le_of_mul_le_mul_left this (by positivity)
abbrev HH := Lp ℂ 2 (volume : Measure ℂ)
lemma feature {t : ℝ} (ht : 0 < t) : ∃ Φ : Space → HH, Continuous Φ ∧ ∀ x y, ⟪Φ x, Φ y⟫ = g t (x-y) := by
  let f (x : Space) (k : ℂ) : ℂ := √(rexp (-(1/(4*t^2))*‖k‖^2) / (4*π*t^2)) • ph (cx x) k
  have e (x y k) : ⟪f x k, f y k⟫ = rexp (-(1/(4*t^2))*‖k‖^2) * ⟪ph (cx y) k, ph (cx x) k⟫ / (4*π*t^2) := by
    rw [real_inner_comm, real_inner_smul_left, real_inner_smul_right, ← mul_assoc, mul_self_sqrt (by positivity)]; /-> ⊢ rexp (-(1 / (4 * t ^ 2)) * ‖k‖ ^ 2) / (4 * π * t ^ 2) * ⟪ph (cx y) k, ph (cx x) k⟫ = … -/ ring
  have m (x) : MemLp (f x) 2 := by
    rw [memLp_two_iff_integrable_sq_norm (Continuous.aestronglyMeasurable (by simp only [f, ph]; /-> ⊢ Continuous fun k => √(rexp (-(1 / (4 * t ^ 2)) * ‖k‖ ^ 2) / (4 * π * t ^ 2)) • Complex.exp (Complex.I * ↑⟪cx x, k⟫) -/ fun_prop))]
    --> ⊢ Integrable (fun x_1 => ‖f x x_1‖ ^ 2) volume
    simp only [← real_inner_self_eq_norm_sq (f _ _), e]
    --> ⊢ Integrable (fun x_1 => rexp (-(1 / (4 * t ^ 2)) * ‖x_1‖ ^ 2) * ⟪ph (cx x) x_1, ph (cx x) x_1⟫ / (4 * π * t ^ 2)) volume
    exact (g_four ht _ _).1.div_const _
  have h (x y) : ⟪(m x).toLp, (m y).toLp⟫ = g t (x-y) := by
    trans ∫ k, ⟪f x k, f y k⟫
    --> ⊢ ⟪MemLp.toLp (f x) ⋯, MemLp.toLp (f y) ⋯⟫ = ∫ (k : ℂ), ⟪f x k, f y k⟫
    · rw [L2.inner_def]; apply integral_congr_ae
      --> ⊢ (fun a => ⟪↑↑(MemLp.toLp (f x) ⋯) a, ↑↑(MemLp.toLp (f y) ⋯) a⟫) =ᵐ[volume] fun a => ⟪f x a, f y a⟫
      filter_upwards [(m x).coeFn_toLp, (m y).coeFn_toLp] with k a b; /-> k : ℂ;  a : ↑↑(MemLp.toLp (f x) ⋯) k = f x k;  b : ↑↑(MemLp.toLp (f y) ⋯) k = f y k  ⊢ ⟪↑↑(MemLp.toLp (f x) ⋯) k, ↑↑(MemLp.toLp (f y) ⋯) k⟫ = ⟪f x k, f y k⟫ -/ rw [a, b]
    --> ⊢ ∫ (k : ℂ), ⟪f x k, f y k⟫ = g t (x - y)
    simp only [e, integral_div, (g_four ht _ _).2]; /-> ⊢ 4 * π * (t ^ 2 * g t (x - y)) / (4 * π * t ^ 2) = g t (x - y) -/ field_simp
  refine ⟨fun x => (m x).toLp, continuous_iff_continuous_dist.2 ?_, h⟩
  --> ⊢ Continuous fun x => dist (MemLp.toLp (f x.1) ⋯) (MemLp.toLp (f x.2) ⋯)
  simp only [dist_eq_norm, norm_eq_sqrt_real_inner, inner_sub_left, inner_sub_right, h]; /-> ⊢ Continuous fun x => √(g t (x.1 - x.1) - g t (x.2 - x.1) - (g t (x.1 - x.2) - g t (x.2 - x.2))) -/ fun_prop

def pt (τ : Fin 2 → ℝ) : Space := ∑ k, τ k • edge k
@[fun_prop] lemma pt_cont : Continuous pt := by unfold pt; fun_prop
lemma pt0 (τ) : pt τ 0 = τ 0 * 76.18 + τ 1 * 38.09 := by simp [pt, edge]
lemma pt1 (τ) : pt τ 1 = τ 1 * (38.09 * √3) := by simp [pt, edge]
lemma pt_add (a b) : pt (a+b) = pt a + pt b := by simp only [pt, Pi.add_apply, add_smul, Finset.sum_add_distrib]
lemma pt_sub (a b) : pt (a-b) = pt a - pt b := by simp only [pt, Pi.sub_apply, sub_smul, Finset.sum_sub_distrib]
lemma nsq (x : Space) : ‖x‖^2 = x 0^2 + x 1^2 := by simp [EuclideanSpace.norm_sq_eq]
abbrev box (n : ℕ) := Icc (0 : Fin 2 → ℝ) (fun _ => n)
lemma vol_box (n) : volume.real (box n) = n^2 := by simp [Measure.real, Real.volume_Icc_pi]
def bb : ℝ := π / (76.18 * (38.09 * √3))
lemma bb_pos : 0 < bb := by unfold bb; positivity
def Bt (n : ℕ) (t : ℝ) (r : Space) := ∫ τ in box n, g t (r - pt τ)
def BB (n : ℕ) (t : ℝ) := ∫ τ in box n, Bt n t (pt τ)
lemma g_integral {t : ℝ} (ht : 0 < t) : ∫ x, g t x = π / t^2 := by
  unfold g; rw [GaussianFourier.integral_rexp_neg_mul_sq_norm (by positivity)]; simp
lemma full {t : ℝ} (ht : 0 < t) (r) : ∫ τ, g t (r - pt τ) = bb / t^2 := by
  let M : Matrix (Fin 2) (Fin 2) ℝ := !![76.18, 38.09; 0, 38.09*√3]
  have d : M.det = 76.18*(38.09*√3) := by simp [M]
  have e (τ) : pt τ = WithLp.toLp 2 (M.toLin' τ) := by
    ext i; /-> i : Fin 2  ⊢ (pt τ).ofLp i = (WithLp.toLp 2 ((Matrix.toLin' M) τ)).ofLp i -/ fin_cases i <;> simp [pt0, pt1, M, Matrix.vecHead, Matrix.vecTail] <;> ring
  simp only [e]
  --> ⊢ ∫ (τ : Fin 2 → ℝ), g t (r - WithLp.toLp 2 ((Matrix.toLin' M) τ)) = bb / t ^ 2
  rw [← integral_map (f := fun y => g t (r - WithLp.toLp 2 y)) M.toLin'.continuous_of_finiteDimensional.aemeasurable (Continuous.aestronglyMeasurable (by fun_prop)), map_matrix_volume_pi_eq_smul_volume_pi (by rw [d]; positivity), integral_smul_measure,
    (PiLp.volume_preserving_toLp (Fin 2)).integral_comp (MeasurableEquiv.toLp 2 _).measurableEmbedding (fun y => g t (r-y)), integral_sub_left_eq_self, g_integral ht, d, ENNReal.toReal_ofReal (abs_nonneg _), abs_of_pos (by positivity), bb, smul_eq_mul]
  --> ⊢ (76.18 * (38.09 * √3))⁻¹ * (π / t ^ 2) = π / (76.18 * (38.09 * √3)) / t ^ 2
  ring
lemma full_int {t : ℝ} (ht : 0 < t) (r) : Integrable fun τ => g t (r - pt τ) :=
  .of_integral_ne_zero (by rw [full ht]; have := bb_pos; /-> this : 0 < bb  ⊢ bb / t ^ 2 ≠ 0 -/ positivity)
lemma Bt_nn (n t r) : 0 ≤ Bt n t r := integral_nonneg fun _ => (g_pos _ _).le
lemma Bt_le {t : ℝ} (ht : 0 < t) (n r) : Bt n t r ≤ bb/t^2 :=
  full ht r ▸ setIntegral_le_integral (full_int ht r) (ae_of_all _ fun _ => (g_pos _ _).le)
@[fun_prop] lemma Bt_cont {X} [TopologicalSpace X] {t : X → ℝ} {x : X → Space} (n) (h : Continuous t) (k : Continuous x) : Continuous fun a => Bt n (t a) (x a) := by
  have : Continuous fun a : ℝ × Space => Bt n a.1 a.2 :=
    continuous_parametric_integral_of_continuous (by unfold Function.uncurry; fun_prop) isCompact_Icc
  exact this.comp (h.prodMk k)
lemma box_le {f : (Fin 2 → ℝ) → ℝ} (hf : Continuous f) {c} (h : ∀ x, f x ≤ c) (n) : ∫ τ in box n, f τ ≤ n^2*c := by
  rw [← vol_box, ← smul_eq_mul, ← setIntegral_const]
  --> ⊢ ∫ (τ : Fin 2 → ℝ) in box n, f τ ≤ ∫ (x : Fin 2 → ℝ) in box n, c
  exact integral_mono hf.integrableOn_Icc continuous_const.integrableOn_Icc h
lemma Bt_dom (n t r) (ht : 0 < t) : ‖Bt n t r‖ ≤ (n^2+bb) * (1+t^2)⁻¹ := by
  have a := (le_div_iff₀ (by positivity)).1 (Bt_le ht n r)
  --> a : Bt n t r * t ^ 2 ≤ bb
  have b : Bt n t r ≤ n^2*1 := box_le (by fun_prop) (fun _ => g_le _ _) n
  rw [norm_of_nonneg (Bt_nn ..), le_mul_inv_iff₀ (by positivity)]; /-> ⊢ Bt n t r * (1 + t ^ 2) ≤ ↑n ^ 2 + bb -/ linarith
lemma dom_int (c : ℝ) : IntegrableOn (fun t : ℝ => c * (1+t^2)⁻¹) (Ioi 0) := (integrable_inv_one_add_sq.const_mul c).integrableOn
lemma Bt_int (n r) : Integrable (fun t => Bt n t r) (volume.restrict (Ioi 0)) :=
  (dom_int _).mono' (Continuous.aestronglyMeasurable (by fun_prop)) (ae_restrict_of_forall_mem measurableSet_Ioi fun t => Bt_dom n t r)
lemma inv_rep (x : Space) : 1/‖x‖ = 2/√π * ∫ t in Ioi 0, g t x := by
  simp only [g, show ∀ t : ℝ, -t^2*‖x‖^2 = -‖x‖^2*t^2 from fun t => by ring]
  rw [integral_gaussian_Ioi, sqrt_div pi_pos.le, sqrt_sq (norm_nonneg _)]; field_simp
lemma g_int {x : Space} (h : x ≠ 0) : Integrable (fun t => g t x) (volume.restrict (Ioi 0)) := by
  simp only [g, show ∀ t : ℝ, -t^2*‖x‖^2 = -‖x‖^2*t^2 from fun t => by ring]
  --> ⊢ Integrable (fun t => rexp (-‖x‖ ^ 2 * t ^ 2)) (volume.restrict (Ioi 0))
  exact (integrable_exp_neg_mul_sq (by positivity)).integrableOn
lemma bg_rep (n r) : background n r = 2/√π * ∫ t in Ioi 0, Bt n t r := by
  simp only [background, inv_rep, integral_const_mul]; congr 1; symm
  --> ⊢ ∫ (t : ℝ) in Ioi 0, Bt n t r = ∫ (a : Fin 2 → ℝ) in Icc 0 fun x => ↑n, ∫ (t : ℝ) in Ioi 0, g t (r - ∑ k, a k • edge k)
  apply integral_integral_swap (f := fun t τ => g t (r - pt τ))
  --> ⊢ Integrable (Function.uncurry fun t τ => g t (r - pt τ)) ((volume.restrict (Ioi 0)).prod (volume.restrict (box n)))
  unfold Function.uncurry
  --> ⊢ Integrable (fun a => (fun t τ => g t (r - pt τ)) a.1 a.2) …
  rw [integrable_prod_iff (Continuous.aestronglyMeasurable (by fun_prop))]
  --> ⊢ (∀ᵐ (x : ℝ) ∂volume.restrict (Ioi 0), Integrable (fun y => (fun t τ => g t (r - pt τ)) (x, y).1 (x, y).2) (volume.restrict (box n))) ∧ Integrable (fun x => ∫ (y : Fin 2 → ℝ) in box n, ‖(fun t τ => g t (r - pt τ)) (x, y).1 (x, y).2‖ ∂volume) (volume.restrict (Ioi 0))
  exact ⟨ae_of_all _ fun t => Continuous.integrableOn_Icc (by fun_prop), by simp only [norm_eq_abs, g_abs]; /-> ⊢ Integrable (fun x => ∫ (y : Fin 2 → ℝ) in box n, g x (r - pt y) ∂volume) (volume.restrict (Ioi 0)) -/ exact Bt_int n r⟩
lemma iB_cont (n) : Continuous fun r => ∫ t in Ioi 0, Bt n t r :=
  continuous_of_dominated (fun r => (Bt_int n r).1) (fun r => ae_restrict_of_forall_mem measurableSet_Ioi fun t => Bt_dom n t r) (dom_int _) (ae_of_all _ fun t => by fun_prop)
@[fun_prop] lemma bg_cont (n) : Continuous (background n) := by
  rw [funext (bg_rep n)]; /-> ⊢ Continuous fun x => 2 / √π * ∫ (t : ℝ) in Ioi 0, Bt n t x -/ exact (iB_cont n).const_mul _
lemma BB_prod (n) : Integrable (fun p : _ × ℝ => Bt n p.2 (pt p.1)) ((volume.restrict (box n)).prod (volume.restrict (Ioi 0))) := by
  rw [integrable_prod_iff (Continuous.aestronglyMeasurable (by fun_prop))]
  --> ⊢ (∀ᵐ (x : Fin 2 → ℝ) ∂volume.restrict (box n), Integrable (fun y => Bt n (x, y).2 (pt (x, y).1)) (volume.restrict (Ioi 0))) ∧ Integrable (fun x => ∫ (y : ℝ) in Ioi 0, ‖Bt n (x, y).2 (pt (x, y).1)‖) (volume.restrict (box n))
  simp only [norm_of_nonneg (Bt_nn _ _ _)]
  --> ⊢ (∀ᵐ (x : Fin 2 → ℝ) ∂volume.restrict (box n), Integrable (fun y => Bt n y (pt x)) (volume.restrict (Ioi 0))) ∧ Integrable (fun x => ∫ (y : ℝ) in Ioi 0, Bt n y (pt x)) (volume.restrict (box n))
  exact ⟨ae_of_all _ fun t => Bt_int _ _, ((iB_cont n).comp pt_cont).integrableOn_Icc⟩
def off {N} (f : Fin N → Fin N → ℝ) := ∑ i, ∑ j ∈ Finset.univ.erase i, f i j
lemma off_eq {N} (f : Fin N → Fin N → ℝ) : off f = ∑ i, ∑ j, f i j - ∑ i, f i i := by simp [off]
lemma off_comm {N} (f : Fin N → Fin N → ℝ) : off f = off fun i j => f j i := by
  simp only [off_eq]; rw [Finset.sum_comm]
lemma coulomb_eq {N} (n) (x : Fin N → Space) : coulomb n x = off (fun i j => 1/‖x i - x j‖)/2 - ∑ i, background n (x i) + (∫ τ in box n, background n (pt τ))/2 := by
  unfold coulomb; congr 2
  --> ⊢ ∑ i, ∑ j < i, 1 / ‖x i - x j‖ = (off fun i j => 1 / ‖x i - x j‖) / 2
  have := Finset.sum_sum_Ioi_add_eq_sum_sum_off_diag (fun j i => 1/‖x i - x j‖)
  --> this : ∑ i, ∑ j > i, (1 / ‖x i - x j‖ + 1 / ‖x j - x i‖) = ∑ i, ∑ j ∈ {i}ᶜ, 1 / ‖x i - x j‖
  simp only [Finset.compl_singleton] at this
  --> this : ∑ i, ∑ j > i, (1 / ‖x i - x j‖ + 1 / ‖x j - x i‖) = ∑ x_1, ∑ x_2 ∈ Finset.univ.erase x_1, 1 / ‖x x_1 - x x_2‖
  rw [off, ← this, Finset.sum_comm' (t' := Finset.univ) (s' := Finset.Ioi) (by simp)]
  --> ⊢ ∑ y, ∑ x_1 > y, 1 / ‖x x_1 - x y‖ = (∑ i, ∑ j > i, (1 / ‖x i - x j‖ + 1 / ‖x j - x i‖)) / 2
  simp only [Finset.sum_div]; congr! 2 with i _ j; rw [norm_sub_rev (x i)]; /-> i : Fin N;  a✝¹ : i ∈ Finset.univ;  j : Fin N;  a✝ : j ∈ Finset.Ioi i  ⊢ 1 / ‖x j - x i‖ = (1 / ‖x j - x i‖ + 1 / ‖x j - x i‖) / 2 -/ ring
def So {N} (t : ℝ) (x : Fin N → Space) := off fun i j => g t (x i - x j)
lemma So_eq {N} (t) (x : Fin N → Space) : So t x = SS t x - N := by simp [So, off_eq, SS]
lemma So_nn {N} (t) (x : Fin N → Space) : 0 ≤ So t x := by unfold So off g; /-> ⊢ 0 ≤ ∑ i, ∑ j ∈ Finset.univ.erase i, (fun i j => rexp (-t ^ 2 * ‖x i - x j‖ ^ 2)) i j -/ positivity
lemma So_int {N} {x : Fin N → Space} (h : x.Injective) : Integrable (fun t => So t x) (volume.restrict (Ioi 0)) := by
  unfold So off
  --> ⊢ Integrable (fun t => ∑ i, ∑ j ∈ Finset.univ.erase i, (fun i j => g t (x i - x j)) i j) (volume.restrict (Ioi 0))
  exact integrable_finset_sum _ fun i _ => integrable_finset_sum _ fun j hj => g_int (sub_ne_zero.2 (h.ne (Finset.ne_of_mem_erase hj).symm))
def Et {N} (n : ℕ) (x : Fin N → Space) (t : ℝ) := So t x - 2 * ∑ i, Bt n t (x i) + BB n t
lemma coulomb_rep {N} (n) {x : Fin N → Space} (h : x.Injective) : IntegrableOn (Et n x) (Ioi 0) ∧ √π * coulomb n x = ∫ t in Ioi 0, Et n x t := by
  have a := (integrable_finset_sum Finset.univ fun i _ => Bt_int n (x i)).const_mul 2
  --> a : Integrable (fun x_1 => 2 * ∑ i, Bt n x_1 (x i)) (volume.restrict (Ioi 0))
  have b : IntegrableOn (BB n) (Ioi 0) := (BB_prod n).integral_prod_right
  refine ⟨((So_int h).sub a).add b, ?_⟩
  --> ⊢ √π * coulomb n x = ∫ (t : ℝ) in Ioi 0, Et n x t
  have I (i j) (hj : j ∈ Finset.univ.erase i) := g_int (sub_ne_zero.2 (h.ne (Finset.ne_of_mem_erase hj).symm))
  --> I : ∀ (i j : Fin N), j ∈ Finset.univ.erase i → Integrable (fun t => g t (x i - x j)) (volume.restrict (Ioi 0))
  have e : off (fun i j => 1/‖x i - x j‖) = 2/√π * ∫ t in Ioi 0, So t x := by
    simp only [So, off, inv_rep, ← Finset.mul_sum]
    --> ⊢ 2 / √π * ∑ i, ∑ i_1 ∈ Finset.univ.erase i, ∫ (t : ℝ) in Ioi 0, g t (x i - x i_1) = 2 / √π * ∫ (t : ℝ) in Ioi 0, ∑ x_1, ∑ x_2 ∈ Finset.univ.erase x_1, g t (x x_1 - x x_2)
    rw [integral_finset_sum _ fun i _ => integrable_finset_sum _ (I i)]
    --> ⊢ … = 2 / √π * ∑ i, ∫ (a : ℝ) in Ioi 0, ∑ i_1 ∈ Finset.univ.erase i, g a (x i - x i_1)
    simp only [integral_finset_sum _ (I _)]
  unfold Et
  --> ⊢ √π * coulomb n x = ∫ (t : ℝ) in Ioi 0, So t x - 2 * ∑ i, Bt n t (x i) + BB n t
  rw [integral_add (by exact (So_int h).sub a) b, integral_sub (So_int h) a, integral_const_mul, integral_finset_sum _ fun i _ => Bt_int n _, coulomb_eq, e]
  --> ⊢ √π * ((2 / √π * ∫ (t : ℝ) in Ioi 0, So t x) / 2 - ∑ i, background n (x i) + (∫ (τ : Fin 2 → ℝ) in box n, background n (pt τ)) / 2) = ((∫ (a : ℝ) in Ioi 0, So a x) - 2 * ∑ i, ∫ (a : ℝ) in Ioi 0, Bt n a (x i)) + ∫ (a : ℝ) in Ioi 0, BB n a
  simp only [bg_rep, integral_const_mul, ← Finset.mul_sum, BB]
  --> ⊢ √π * ((… - 2 / √π * ∑ i, ∫ (t : ℝ) in Ioi 0, Bt n t (x i)) + (2 / √π * ∫ (a : Fin 2 → ℝ) in box n, ∫ (t : ℝ) in Ioi 0, Bt n t (pt a)) / 2) = ((∫ (t : ℝ) in Ioi 0, So t x) - 2 * ∑ i, ∫ (t : ℝ) in Ioi 0, Bt n t (x i)) + ∫ (a : ℝ) in Ioi 0, ∫ (τ : Fin 2 → ℝ) in box n, Bt n a (pt τ)
  rw [integral_integral_swap (f := fun τ t => Bt n t (pt τ)) (BB_prod n)]; /-> ⊢ √π * (… + (2 / √π * ∫ (y : ℝ) in Ioi 0, ∫ (x : Fin 2 → ℝ) in box n, Bt n y (pt x)) / 2) = … -/ field_simp
lemma feat_norm {N} (n) (x : Fin N → Space) {t} {Φ : Space → HH} (c : Continuous Φ) (h : ∀ x y, ⟪Φ x, Φ y⟫ = g t (x-y)) (l : ℝ) :
    ‖∑ i, Φ (x i) - l • ∫ τ in box n, Φ (pt τ)‖^2 = SS t x - 2*l*∑ i, Bt n t (x i) + l^2*BB n t := by
  have I : IntegrableOn (fun τ => Φ (pt τ)) (box n) := (c.comp pt_cont).integrableOn_Icc
  have a (r) : ⟪Φ r, ∫ τ in box n, Φ (pt τ)⟫ = Bt n t r := by rw [← integral_inner I]; /-> ⊢ ∫ (x : Fin 2 → ℝ) in box n, ⟪Φ r, Φ (pt x)⟫ = Bt n t r -/ simp only [h, Bt]
  have b : ⟪∫ τ in box n, Φ (pt τ), ∫ τ in box n, Φ (pt τ)⟫ = BB n t := by
    rw [← integral_inner I]; /-> ⊢ ∫ (x : Fin 2 → ℝ) in box n, ⟪∫ (τ : Fin 2 → ℝ) in box n, Φ (pt τ), Φ (pt x)⟫ = BB n t -/ simp only [real_inner_comm (Φ _), a, BB]
  have s : ⟪∑ i, Φ (x i), ∑ i, Φ (x i)⟫ = SS t x := by rw [sum_inner]; /-> ⊢ ∑ i, ⟪Φ (x i), ∑ i, Φ (x i)⟫ = SS t x -/ simp only [inner_sum, h, SS]
  rw [norm_sub_sq_real]; simp only [← real_inner_self_eq_norm_sq, s]
  --> ⊢ SS t x - 2 * ⟪∑ i, Φ (x i), …⟫ + ⟪l • ∫ (τ : Fin 2 → ℝ) in box n, Φ (pt τ), l • ∫ (τ : Fin 2 → ℝ) in box n, Φ (pt τ)⟫ = …
  simp only [real_inner_smul_left, real_inner_smul_right, sum_inner, a, b, ← Finset.mul_sum]; /-> ⊢ SS t x - 2 * (l * ∑ i, Bt n t (x i)) + l * (l * BB n t) = SS t x - 2 * l * ∑ i, Bt n t (x i) + l ^ 2 * BB n t -/ ring

abbrev Conf (N : ℕ) := Fin N → Space
lemma ae_inj (N) : ∀ᵐ x : Conf N, x.Injective := …  -- left out, as it's proved elsewhere
lemma inv_int {N} {i j : Fin N} (h : j ≠ i) (R : ℝ) : IntegrableOn (fun x : Conf N => 1/‖x i - x j‖) (Metric.closedBall 0 R) := by
  obtain _ | N := N
  --> i j : Fin 0
  · exact i.elim0
  --> i j : Fin (N + 1)
  obtain ⟨k, rfl⟩ := Fin.exists_succAbove_eq h
  --> k : Fin N;  h : i.succAbove k ≠ i
  --> ⊢ IntegrableOn (fun x => 1 / ‖x i - x (i.succAbove k)‖) (Metric.closedBall 0 R) volume
  have L : LocallyIntegrable (fun x : Space => 1/‖x‖) := locallyIntegrable_of_norm_le_rpow (C := 1) (α := 1) (by simp) (by simp) (by simp [rpow_neg_one]) (Measurable.aestronglyMeasurable (by fun_prop))
  have m1 := Measure.measurePreserving_swap.comp (volume_preserving_piFinSuccAbove (fun _ => Space) i)
  --> m1 : MeasurePreserving (Prod.swap ∘ ⇑(MeasurableEquiv.piFinSuccAbove (fun x => Space) i)) volume (volume.prod volume)
  have m2 := (MeasurePreserving.id (volume : Measure (Conf N))).skew_product (μc := volume) (μd := volume) (g := fun y (z : Space) => z - y k) (by unfold Function.uncurry; fun_prop) (ae_of_all _ fun y => map_sub_right_eq_self _ _)
  --> m2 : MeasurePreserving (fun p => (id p.1, p.2 - p.1 k)) (volume.prod volume) (volume.prod volume)
  have I := Integrable.mul_prod ((locallyIntegrable_const (μ := volume) (1:ℝ)).integrableOn_isCompact (isCompact_closedBall (0 : Conf N) R)) (L.integrableOn_isCompact (isCompact_closedBall 0 (R+R)))
  --> I : Integrable (fun z => 1 * (1 / ‖z.2‖)) ((volume.restrict (Metric.closedBall 0 R)).prod (volume.restrict (Metric.closedBall 0 (R + R))))
  simp only [Measure.prod_restrict, one_mul] at I
  --> I : Integrable (fun z => 1 / ‖z.2‖) ((volume.prod volume).restrict (Metric.closedBall 0 R ×ˢ Metric.closedBall 0 (R + R)))
  refine IntegrableOn.mono_set (((m2.comp m1).restrict_preimage (measurableSet_closedBall.prod measurableSet_closedBall)).integrable_comp_of_integrable I) fun x hx => ?_
  --> x : Conf (N + 1);  hx : x ∈ Metric.closedBall 0 R
  --> ⊢ x ∈ (fun p => (id p.1, p.2 - p.1 k)) ∘ Prod.swap ∘ ⇑(MeasurableEquiv.piFinSuccAbove (fun x => Space) i) ⁻¹' Metric.closedBall 0 R ×ˢ Metric.closedBall 0 (R + R)
  rw [mem_closedBall_zero_iff] at hx
  --> hx : ‖x‖ ≤ R
  have b (i) := (norm_le_pi_norm x i).trans hx
  --> b : ∀ (i : Fin (N + 1)), ‖x i‖ ≤ R
  exact ⟨mem_closedBall_zero_iff.2 ((pi_norm_le_iff_of_nonneg ((norm_nonneg _).trans hx)).2 fun _ => b _), mem_closedBall_zero_iff.2 (norm_sub_le_of_le (b _) (b _))⟩
lemma coulomb_int {N} (n) {f : Conf N → ℝ} (c : Continuous f) (s : HasCompactSupport f) : Integrable fun x => coulomb n x * f x^2 := by
  refine LocallyIntegrable.integrable_smul_right_of_hasCompactSupport (f := coulomb n) ?_ (c.fun_pow 2) (s.mono fun x => by simp)
  --> ⊢ LocallyIntegrable (coulomb n) volume
  rw [locallyIntegrable_iff, funext (coulomb_eq n)]; intro K hK
  --> K : Set (Fin N → Space);  hK : IsCompact K
  --> ⊢ IntegrableOn (fun x => (off fun i j => 1 / ‖x i - x j‖) / 2 - ∑ i, background n (x i) + (∫ (τ : Fin 2 → ℝ) in box n, background n (pt τ)) / 2) K volume
  obtain ⟨R, h⟩ := hK.isBounded.subset_closedBall 0
  --> R : ℝ;  h : K ⊆ Metric.closedBall 0 R
  refine ((Integrable.div_const ?_ _).sub (ContinuousOn.integrableOn_compact hK (by fun_prop))).add (continuousOn_const.integrableOn_compact hK)
  --> ⊢ Integrable (fun x => off fun i j => 1 / ‖x i - x j‖) (volume.restrict K)
  exact integrable_finset_sum _ fun i _ => integrable_finset_sum _ fun j hj => (inv_int (Finset.ne_of_mem_erase hj) R).mono_set h
def ee {N} (i : Fin N) (k : Fin 2) : Conf N := Pi.single i (EuclideanSpace.single k 1)
def kd {N} (ψ : Conf N → ℝ) (x : Conf N) := ∑ i, ∑ k, fderiv ℝ ψ x (ee i k)^2
abbrev Sm {E F} [NormedAddCommGroup E] [NormedSpace ℝ E] [NormedAddCommGroup F] [NormedSpace ℝ F] (f : E → F) := ContDiff ℝ (⊤ : ℕ∞) f
lemma sq_int {N} {f : Conf N → ℝ} (c : Continuous f) (s : HasCompactSupport f) : Integrable fun x => f x^2 :=
  (c.fun_pow 2).integrable_of_hasCompactSupport (s.mono fun x => by simp)
lemma kd_int {N} {f : Conf N → ℝ} (c : Sm f) (s : HasCompactSupport f) : Integrable (kd f) :=
  integrable_finset_sum _ fun i _ => integrable_finset_sum _ fun j _ => sq_int ((c.continuous_fderiv (by simp)).clm_apply continuous_const) (s.fderiv_apply ℝ _)
end WC
end

/-! ## The background and the thermodynamic limit -/
noncomputable section
namespace WC
open MeasureTheory Real Set Filter

def cc {n} (c : Fin 2 → Fin n) : Fin 2 → ℝ := fun k => (c k : ℕ)
lemma cells {F} [NormedAddCommGroup F] [NormedSpace ℝ F] {f : (Fin 2 → ℝ) → F} (hf : Continuous f) (n) :
    ∫ τ in box n, f τ = ∫ τ in box 1, ∑ c : Fin 2 → Fin n, f (cc c + τ) := by
  rw [integral_finset_sum _ fun c _ => Continuous.integrableOn_Icc (by fun_prop)]
  --> ⊢ ∫ (τ : Fin 2 → ℝ) in box n, f τ = ∑ i, ∫ (a : Fin 2 → ℝ) in Icc 0 fun x => ↑1, f (cc i + a)
  have a (n : ℕ) : volume.restrict (box n) = volume.restrict (univ.pi fun _ => Ico (0:ℝ) n) := (Measure.restrict_congr_set Measure.univ_pi_Ico_ae_eq_Icc).symm
  --> a : ∀ (n : ℕ), volume.restrict (box n) = volume.restrict (univ.pi fun x => Ico 0 ↑n)
  have b : (univ.pi fun _ => Ico (0:ℝ) n) = ⋃ c : Fin 2 → Fin n, univ.pi fun k => Ico (cc c k) (cc c k + 1) := by
    ext x; simp only [mem_univ_pi, mem_iUnion, mem_Ico, cc]
    --> x : Fin 2 → ℝ
    --> ⊢ (∀ (i : Fin 2), 0 ≤ x i ∧ x i < ↑n) ↔ ∃ i, ∀ (i_1 : Fin 2), ↑↑(i i_1) ≤ x i_1 ∧ x i_1 < ↑↑(i i_1) + 1
    refine ⟨fun h => ⟨fun k => ⟨⌊x k⌋₊, (Nat.floor_lt (h k).1).2 (h k).2⟩, fun k => ⟨Nat.floor_le (h k).1, Nat.lt_floor_add_one _⟩⟩, fun ⟨c, h⟩ k => ⟨le_trans (by simp) (h k).1, (h k).2.trans_le (by exact_mod_cast (c k).2)⟩⟩
  --> b : (univ.pi fun x => Ico 0 ↑n) = ⋃ c, univ.pi fun k => Ico (cc c k) (cc c k + 1)
  rw [a, a, integral_congr_ae (EventuallyEq.refl _ _), b, integral_iUnion_fintype (fun _ => .univ_pi fun _ => measurableSet_Ico)]
  --> ⊢ ∑ i, ∫ (x : Fin 2 → ℝ) in univ.pi fun x => Ico (cc i x) (cc i x + 1), f x ∂volume = ∑ i, ∫ (a : Fin 2 → ℝ) in univ.pi fun x => Ico 0 ↑1, f (cc i + a)
  · congr! 1 with c
    --> c : Fin 2 → Fin n;  a✝ : c ∈ Finset.univ
    --> ⊢ ∫ (x : Fin 2 → ℝ) in univ.pi fun x => Ico (cc c x) (cc c x + 1), f x ∂volume = ∫ (a : Fin 2 → ℝ) in univ.pi fun x => Ico 0 ↑1, f (cc c + a)
    rw [← (measurePreserving_add_left volume (cc c)).setIntegral_preimage_emb (measurableEmbedding_addLeft _)]
    --> ⊢ ∫ (x : Fin 2 → ℝ) in (fun x => cc c + x) ⁻¹' …, f (cc c + x) = …
    congr 2; ext x; /-> x : Fin 2 → ℝ  ⊢ (x ∈ (fun x => cc c + x) ⁻¹' univ.pi fun x => Ico (cc c x) (cc c x + 1)) ↔ x ∈ univ.pi fun x => Ico 0 ↑1 -/ simp
  --> ⊢ Pairwise (Function.onFun Disjoint fun x => univ.pi fun x_1 => Ico (cc x x_1) (cc x x_1 + 1))
  · refine fun c d h => disjoint_left.2 fun x p q => h (funext fun k => Fin.ext ?_)
    --> c d : Fin 2 → Fin n;  h : c ≠ d;  x : Fin 2 → ℝ
    --> p : x ∈ (fun x => univ.pi fun x_1 => Ico (cc x x_1) (cc x x_1 + 1)) c
    --> q : x ∈ (fun x => univ.pi fun x_1 => Ico (cc x x_1) (cc x x_1 + 1)) d;  k : Fin 2  ⊢ ↑(c k) = ↑(d k)
    exact (Nat.floor_eq_on_Ico _ _ (p k trivial)).symm.trans (Nat.floor_eq_on_Ico _ _ (q k trivial))
  --> ⊢ ∀ (i : Fin 2 → Fin n), IntegrableOn f (univ.pi fun x => Ico (cc i x) (cc i x + 1)) volume
  · exact fun c => (hf.integrableOn_Icc (a := cc c) (b := cc c + 1)).mono_set fun x h => ⟨fun k => (h k trivial).1, fun k => (h k trivial).2.le⟩
lemma pt_sq (τ) : ‖pt τ‖^2 = 76.18^2*(τ 0^2 + τ 0*τ 1 + τ 1^2) := by
  rw [nsq, pt0, pt1]; simp only [mul_pow, sq_sqrt (zero_le_three)]; /-> ⊢ (τ 0 * 76.18 + τ 1 * 38.09) ^ 2 + τ 1 ^ 2 * (38.09 ^ 2 * 3) = 76.18 ^ 2 * (τ 0 ^ 2 + τ 0 * τ 1 + τ 1 ^ 2) -/ ring
lemma pt_ge (τ k) : |τ k| ≤ ‖pt τ‖ := by
  apply abs_le_of_sq_le_sq _ (norm_nonneg _); rw [pt_sq]
  --> ⊢ τ k ^ 2 ≤ 76.18 ^ 2 * (τ 0 ^ 2 + τ 0 * τ 1 + τ 1 ^ 2)
  revert k; rw [Fin.forall_fin_two]; /-> ⊢ τ 0 ^ 2 ≤ 76.18 ^ 2 * (τ 0 ^ 2 + τ 0 * τ 1 + τ 1 ^ 2) ∧ τ 1 ^ 2 ≤ 76.18 ^ 2 * (τ 0 ^ 2 + τ 0 * τ 1 + τ 1 ^ 2) -/ constructor <;> nlinarith [sq_nonneg (τ 0 + τ 1), sq_nonneg (τ 0), sq_nonneg (τ 1)]
lemma pt_le {τ} (h : τ ∈ box 1) : ‖pt τ‖ ≤ 140 := by
  apply le_of_sq_le_sq _ (by norm_num); rw [pt_sq]
  --> ⊢ 76.18 ^ 2 * (τ 0 ^ 2 + τ 0 * τ 1 + τ 1 ^ 2) ≤ 140 ^ 2
  have a := h.1 0; have b := h.1 1; have c := h.2 0; have d := h.2 1
  --> a : 0 0 ≤ τ 0;  b : 0 1 ≤ τ 1;  c : τ 0 ≤ (fun x => ↑1) 0;  d : τ 1 ≤ (fun x => ↑1) 1
  simp at a b c d; /-> a : 0 ≤ τ 0;  b : 0 ≤ τ 1;  c : τ 0 ≤ 1;  d : τ 1 ≤ 1 -/ nlinarith
lemma Bt_ge {s t L : ℝ} (hs : 0 < s) (st : s ≤ t) (hL : 0 ≤ L) {n r} (h : ∀ τ ∉ box n, L ≤ ‖r - pt τ‖) :
    (1 - 4*rexp (-(3/4*s^2*L^2))) * (bb/t^2) ≤ Bt n t r := by
  have ht := hs.trans_le st
  --> ht : 0 < t
  have a := integral_add_compl (s := box n) measurableSet_Icc (full_int ht r)
  --> a : ∫ (x : Fin 2 → ℝ) in box n, g t (r - pt x) ∂volume + ∫ (x : Fin 2 → ℝ) in (box n)ᶜ, g t (r - pt x) ∂volume = ∫ (x : Fin 2 → ℝ), g t (r - pt x) ∂volume
  have I := (full_int (half_pos ht) r).const_mul (rexp (-(3/4*s^2*L^2)))
  --> I : Integrable (fun x => rexp (-(3 / 4 * s ^ 2 * L ^ 2)) * g (t / 2) (r - pt x)) volume
  have b := (setIntegral_mono_on (s := (box n)ᶜ) (full_int ht r).integrableOn I.integrableOn measurableSet_Icc.compl fun τ hτ => by
    --> τ : Fin 2 → ℝ;  hτ : τ ∈ (box n)ᶜ
    --> ⊢ g t (r - pt τ) ≤ rexp (-(3 / 4 * s ^ 2 * L ^ 2)) * g (t / 2) (r - pt τ)
    have : s^2*L^2 ≤ t^2*‖r - pt τ‖^2 := by gcongr; /-> ⊢ L ≤ ‖r - pt τ‖ -/ exact h τ hτ
    simp only [g, ← exp_add, exp_le_exp]; linarith).trans (setIntegral_le_integral I (ae_of_all _ fun _ => by unfold g; /-> x✝ : Fin 2 → ℝ  ⊢ 0 x✝ ≤ (fun x => rexp (-(3 / 4 * s ^ 2 * L ^ 2)) * rexp (-(t / 2) ^ 2 * ‖r - pt x‖ ^ 2)) x✝ -/ positivity))
  --> b : ∫ (x : Fin 2 → ℝ) in (box n)ᶜ, g t (r - pt x) ≤ ∫ (x : Fin 2 → ℝ), rexp (-(3 / 4 * s ^ 2 * L ^ 2)) * g (t / 2) (r - pt x)
  rw [integral_const_mul, full (half_pos ht)] at b; rw [full ht] at a
  --> a : … = bb / t ^ 2
  --> b : ∫ (x : Fin 2 → ℝ) in (box n)ᶜ, g t (r - pt x) ≤ rexp (-(3 / 4 * s ^ 2 * L ^ 2)) * (bb / (t / 2) ^ 2)
  unfold Bt; /-> ⊢ (1 - 4 * rexp (-(3 / 4 * s ^ 2 * L ^ 2))) * (bb / t ^ 2) ≤ ∫ (τ : Fin 2 → ℝ) in box n, g t (r - pt τ) -/ linear_combination b - a
set_option maxRecDepth 10000 in
lemma bulk {s η : ℝ} (hs : 0 < s) (hη : η < 1) : ∀ᶠ n : ℕ in atTop, ∀ t ≥ s, ∀ d : (Fin 2 → Fin n) → Space, (∀ c, ‖d c‖ ≤ 140) →
    η * n^2 * (bb/t^2) ≤ ∑ c, Bt n t (pt (cc c) + d c) := by
  have T := ((tendsto_exp_neg_atTop_nhds_zero.comp (((tendsto_pow_atTop two_ne_zero).comp tendsto_natCast_atTop_atTop).const_mul_atTop (by positivity : 0 < 3/4*s^2))).const_mul 4).const_sub 1
  --> T : Tendsto (fun x => 1 - 4 * ((fun x => rexp (-x)) ∘ fun x => 3 / 4 * s ^ 2 * ((fun x => x ^ 2) ∘ Nat.cast) x) x) atTop (nhds (1 - 4 * 0))
  obtain ⟨L, hL⟩ := (T.eventually_const_lt (u := η) (by simpa)).exists
  --> L : ℕ
  --> hL : η < 1 - 4 * ((fun x => rexp (-x)) ∘ fun x => 3 / 4 * s ^ 2 * ((fun x => x ^ 2) ∘ Nat.cast) x) L
  simp only [Function.comp] at hL
  --> hL : η < 1 - 4 * rexp (-(3 / 4 * s ^ 2 * ↑L ^ 2))
  set κ := 1 - 4*rexp (-(3/4*s^2*(L:ℝ)^2))
  have T2 := (((tendsto_const_div_atTop_nhds_zero_nat (2*((L:ℝ)+140))).const_sub 1).pow 2).const_mul κ
  --> T2 : Tendsto (fun x => κ * (1 - 2 * (↑L + 140) / ↑x) ^ 2) atTop (nhds (κ * (1 - 0) ^ 2))
  filter_upwards [T2.eventually_const_lt (u := η) (by simpa), eventually_gt_atTop (2*(L+140))] with n h hn t ht d hd
  --> n : ℕ;  h : η < κ * (1 - 2 * (↑L + 140) / ↑n) ^ 2;  hn : 2 * (L + 140) < n;  t : ℝ;  ht : t ≥ s
  --> d : (Fin 2 → Fin n) → Space;  hd : ∀ (c : Fin 2 → Fin n), ‖d c‖ ≤ 140
  let I : Finset (Fin n) := Finset.Ico ⟨L+140, by omega⟩ ⟨n-(L+140), by omega⟩
  refine le_trans ?_ (Finset.sum_le_univ_sum_of_nonneg (s := Fintype.piFinset fun _ => I) fun _ => Bt_nn ..)
  --> ⊢ η * ↑n ^ 2 * (bb / t ^ 2) ≤ ∑ x ∈ Fintype.piFinset fun x => I, Bt n t (pt (cc x) + d x)
  refine le_trans ?_ (Finset.card_nsmul_le_sum _ _ (κ*(bb/t^2)) fun c hc => Bt_ge hs ht L.cast_nonneg fun τ hτ => ?_)
  --> ⊢ η * ↑n ^ 2 * (bb / t ^ 2) ≤ (Fintype.piFinset fun x => I).card • (κ * (bb / t ^ 2))
  · have n0 : (0:ℝ) < n := Nat.cast_pos.2 (Nat.zero_lt_of_lt hn)
    have e : (I.card:ℝ) = n - 2*(L+140) := by
      rw [eq_sub_iff_add_eq]; norm_cast; simp only [I, Fin.card_Ico]; /-> ⊢ n - (L + 140) - (L + 140) + 2 * (L + 140) = n -/ omega
    have := bb_pos
    --> this : 0 < bb
    simp only [Fintype.card_piFinset_const, nsmul_eq_mul, Nat.cast_pow, e]
    --> ⊢ η * ↑n ^ 2 * (bb / t ^ 2) ≤ (↑n - 2 * (↑L + 140)) ^ 2 * (κ * (bb / t ^ 2))
    grw [h]; apply le_of_eq; /-> ⊢ κ * (1 - 2 * (↑L + 140) / ↑n) ^ 2 * ↑n ^ 2 * (bb / t ^ 2) = (↑n - 2 * (↑L + 140)) ^ 2 * (κ * (bb / t ^ 2)) -/ field_simp
  --> c : Fin 2 → Fin n;  hc : c ∈ Fintype.piFinset fun x => I;  τ : Fin 2 → ℝ;  hτ : τ ∉ box n
  --> ⊢ ↑L ≤ ‖pt (cc c) + d c - pt τ‖
  · contrapose! hτ
    --> hτ : ‖pt (cc c) + d c - pt τ‖ < ↑L  ⊢ τ ∈ box n
    have this (k) : 0 ≤ τ k ∧ τ k ≤ n := by
      have a := Fintype.mem_piFinset.1 hc k
      --> a : c k ∈ I
      simp only [I, Finset.mem_Ico, Fin.le_def, Fin.lt_def] at a
      --> a : L + 140 ≤ ↑(c k) ∧ ↑(c k) < n - (L + 140)
      have a1 : L + 140 ≤ cc c k ∧ cc c k + L + 140 ≤ n := by unfold cc; norm_cast; /-> ⊢ L + 140 ≤ ↑(c k) ∧ ↑(c k) + L + 140 ≤ n -/ omega
      have b := abs_le.1 (pt_ge (cc c - τ) k)
      --> b : -‖pt (cc c - τ)‖ ≤ (cc c - τ) k ∧ (cc c - τ) k ≤ ‖pt (cc c - τ)‖
      have e := norm_sub_le (pt (cc c) + d c - pt τ) (d c)
      --> e : ‖pt (cc c) + d c - pt τ - d c‖ ≤ ‖pt (cc c) + d c - pt τ‖ + ‖d c‖
      rw [sub_right_comm, add_sub_cancel_right] at e
      --> e : ‖pt (cc c) - pt τ‖ ≤ ‖pt (cc c) + d c - pt τ‖ + ‖d c‖
      rw [pt_sub, Pi.sub_apply] at b
      --> b : -‖pt (cc c) - pt τ‖ ≤ cc c k - τ k ∧ cc c k - τ k ≤ ‖pt (cc c) - pt τ‖
      constructor <;> linarith [hd c, b.1, b.2, a1.1, a1.2]
    exact ⟨fun k => (this k).1, fun k => (this k).2⟩
lemma bulkBB {s η : ℝ} (hs : 0 < s) (hη : η < 1) : ∀ᶠ n : ℕ in atTop, ∀ t ≥ s, η * n^2 * (bb/t^2) ≤ BB n t := by
  filter_upwards [bulk hs hη] with n h t ht
  --> n : ℕ
  --> h : ∀ t ≥ s, ∀ (d : (Fin 2 → Fin n) → Space), (∀ (c : Fin 2 → Fin n), ‖d c‖ ≤ 140) → η * ↑n ^ 2 * (bb / t ^ 2) ≤ ∑ c, Bt n t (pt (cc c) + d c)
  --> t : ℝ;  ht : t ≥ s
  rw [BB, cells (by fun_prop)]; simp only [pt_add]
  --> ⊢ η * ↑n ^ 2 * (bb / t ^ 2) ≤ ∫ (τ : Fin 2 → ℝ) in box 1, ∑ x, Bt n t (pt (cc x) + pt τ)
  refine le_trans ?_ (setIntegral_mono_on continuous_const.integrableOn_Icc (Continuous.integrableOn_Icc (by fun_prop)) measurableSet_Icc fun τ hτ => h t ht (fun _ => pt τ) fun _ => pt_le hτ)
  --> ⊢ η * ↑n ^ 2 * (bb / t ^ 2) ≤ ∫ (x : Fin 2 → ℝ) in box 1, η * ↑n ^ 2 * (bb / t ^ 2)
  rw [setIntegral_const, vol_box]; /-> ⊢ η * ↑n ^ 2 * (bb / t ^ 2) ≤ ↑1 ^ 2 • (η * ↑n ^ 2 * (bb / t ^ 2)) -/ simp
lemma isq {a b : ℝ} (ha : 0 < a) (h : a ≤ b) (c d : ℝ) : IntervalIntegrable (fun t => c + d/t^2) volume a b ∧ ∫ t in a..b, (c + d/t^2) = c*(b-a) + d*(1/a-1/b) := by
  have p (t) (ht : t ∈ uIcc a b) : t ≠ 0 := by rw [uIcc_of_le h] at ht; /-> ht : t ∈ Icc a b -/ linarith [ht.1]
  have I : IntervalIntegrable (fun t => c + d/t^2) volume a b := (continuousOn_const.add (continuousOn_const.div (by fun_prop) fun t ht => pow_ne_zero 2 (p t ht))).intervalIntegrable
  refine ⟨I, ?_⟩
  --> ⊢ ∫ (t : ℝ) in a..b, c + d / t ^ 2 = c * (b - a) + d * (1 / a - 1 / b)
  rw [intervalIntegral.integral_eq_sub_of_hasDerivAt (fun t ht => (((hasDerivAt_id' t).const_mul c).fun_sub ((hasDerivAt_inv (p t ht)).const_mul d)).congr_deriv (by ring)) I]; /-> ⊢ c * b - d * b⁻¹ - (c * a - d * a⁻¹) = c * (b - a) + d * (1 / a - 1 / b) -/ ring
lemma isq' {a : ℝ} (ha : 0 < a) (d : ℝ) : IntegrableOn (fun t => d/t^2) (Ioi a) ∧ ∫ t in Ioi a, d/t^2 = d/a := by
  have e (t : ℝ) : d/t^2 = d*t^(-2:ℝ) := by simp [div_eq_mul_inv]
  simp only [e]
  --> ⊢ IntegrableOn (fun t => d * t ^ (-2)) (Ioi a) volume ∧ ∫ (t : ℝ) in Ioi a, d * t ^ (-2) = d / a
  refine ⟨(integrableOn_Ioi_rpow_of_lt (by norm_num) ha).const_mul _, ?_⟩
  --> ⊢ ∫ (t : ℝ) in Ioi a, d * t ^ (-2) = d / a
  rw [integral_const_mul, integral_Ioi_rpow_of_lt (by norm_num) ha]; /-> ⊢ d * (-a ^ (-2 + 1) / (-2 + 1)) = d / a -/ norm_num [rpow_neg_one, div_eq_mul_inv]
@[fun_prop] lemma So_cont {N X} [TopologicalSpace X] {t : X → ℝ} {x : X → Conf N} (h : Continuous t) (k : Continuous x) : Continuous fun a => So (t a) (x a) := by
  unfold So off; /-> ⊢ Continuous fun a => ∑ i, ∑ j ∈ Finset.univ.erase i, (fun i j => g (t a) (x a i - x a j)) i j -/ fun_prop
lemma Et_ii {N} (n) (x : Conf N) (a b) : IntervalIntegrable (Et n x) volume a b := by
  have : Continuous (BB n) := continuous_parametric_integral_of_continuous (by unfold Function.uncurry; fun_prop) isCompact_Icc
  apply Continuous.intervalIntegrable; unfold Et; /-> ⊢ Continuous fun t => So t x - 2 * ∑ i, Bt n t (x i) + BB n t -/ fun_prop
lemma splitI {f : ℝ → ℝ} (I : IntegrableOn f (Ioi 0)) {a b : ℝ} (ha : 0 ≤ a) (hb : 0 ≤ b) : ∫ t in Ioi a, f t = (∫ t in a..b, f t) + ∫ t in Ioi b, f t :=
  (intervalIntegral.integral_interval_add_Ioi (I.mono_set (Ioi_subset_Ioi ha)) (I.mono_set (Ioi_subset_Ioi hb))).symm
def cl (a b r : ℝ) := (∫ t in a..b, rexp (-t^2*r^2)) / √π
lemma long {s a b u τ η : ℝ} (hs : 0 < s) (sa : s ≤ a) (ab : a ≤ b) (au : a ≤ u) (hτ : 0 < τ) (hη : η < 1) :
    ∀ᶠ n : ℕ in atTop, ∀ x : Conf (n^2), x.Injective →
    off (fun i j => cl a b ‖x i - x j‖) + n^2 * ((-a - (2-η)*bb/a + τ*(1/s-1/a)*η*bb/(1+τ))/√π) - τ*(1/s-1/a)*u^2/√π * SS u x ≤ coulomb n x := by
  filter_upwards [bulkBB hs hη] with n h x hx
  --> n : ℕ;  h : ∀ t ≥ s, η * ↑n ^ 2 * (bb / t ^ 2) ≤ BB n t;  x : Conf (n ^ 2);  hx : Function.Injective x
  obtain ⟨I, e⟩ := coulomb_rep n hx
  --> I : IntegrableOn (Et n x) (Ioi 0) volume;  e : √π * coulomb n x = ∫ (t : ℝ) in Ioi 0, Et n x t
  have ha := hs.trans_le sa
  --> ha : 0 < a
  rw [splitI I le_rfl hs.le, splitI I hs.le ha.le] at e
  --> e : √π * coulomb n x = (∫ (t : ℝ) in 0..s, Et n x t) + ((∫ (t : ℝ) in s..a, Et n x t) + ∫ (t : ℝ) in Ioi a, Et n x t)
  have P {t} (ht : 0 < t) (l : ℝ) : 0 ≤ SS t x - 2*l*∑ i, Bt n t (x i) + l^2*BB n t := by
    obtain ⟨Φ, c, h⟩ := feature ht
    --> Φ : Space → ↥HH;  c : Continuous Φ;  h : ∀ (x y : Space), inner ℝ (Φ x) (Φ y) = g t (x - y)
    rw [← feat_norm n x c h]; /-> ⊢ 0 ≤ ‖∑ i, Φ (x i) - l • ∫ (τ : Fin 2 → ℝ) in box n, Φ (pt τ)‖ ^ 2 -/ positivity
  have h1 := intervalIntegral.integral_mono_on_of_le_Ioo hs.le (intervalIntegrable_const (c := -(n:ℝ)^2)) (Et_ii n x _ _) fun t ht => by
    --> t : ℝ;  ht : t ∈ Ioo 0 s  ⊢ -↑n ^ 2 ≤ Et n x t
    rw [Et, So_eq]; push_cast; /-> ⊢ -↑n ^ 2 ≤ SS t x - ↑n ^ 2 - 2 * ∑ i, Bt n t (x i) + BB n t -/ linarith [P ht.1 1]
  --> h1 : ∫ (u : ℝ) in 0..s, -↑n ^ 2 ≤ ∫ (u : ℝ) in 0..s, Et n x u
  have J := isq hs sa (-n^2) (τ*(η*n^2*bb/(1+τ) - u^2*SS u x))
  --> J : IntervalIntegrable (fun t => -↑n ^ 2 + τ * (η * ↑n ^ 2 * bb / (1 + τ) - u ^ 2 * SS u x) / t ^ 2) volume s a ∧ ∫ (t : ℝ) in s..a, -↑n ^ 2 + τ * (η * ↑n ^ 2 * bb / (1 + τ) - u ^ 2 * SS u x) / t ^ 2 = -↑n ^ 2 * (a - s) + τ * (η * ↑n ^ 2 * bb / (1 + τ) - u ^ 2 * SS u x) * (1 / s - 1 / a)
  have h2 := intervalIntegral.integral_mono_on sa J.1 (Et_ii n x _ _) fun t ht => by
    --> t : ℝ;  ht : t ∈ Icc s a
    --> ⊢ -↑n ^ 2 + τ * (η * ↑n ^ 2 * bb / (1 + τ) - u ^ 2 * SS u x) / t ^ 2 ≤ Et n x t
    have t0 := hs.trans_le ht.1
    --> t0 : 0 < t
    rw [Et, So_eq]; push_cast
    --> ⊢ … ≤ SS t x - ↑n ^ 2 - 2 * ∑ i, Bt n t (x i) + BB n t
    linear_combination (norm := skip) (1+τ) * P t0 (1/(1+τ)) + τ/(1+τ) * h t ht.1 + τ/t^2 * SS_mono x t0 (ht.2.trans au)
    --> ⊢ … + ((1 + τ) * (SS t x - 2 * (1 / (1 + τ)) * ∑ i, Bt n t (x i) + (1 / (1 + τ)) ^ 2 * BB n t) + τ / (1 + τ) * BB n t + τ / t ^ 2 * (u ^ 2 * SS u x)) - (… + ((1 + τ) * 0 + τ / (1 + τ) * (η * ↑n ^ 2 * (bb / t ^ 2)) + τ / t ^ 2 * (t ^ 2 * SS t x))) ≤ 0
    apply le_of_eq; field_simp; /-> ⊢ -(↑n ^ 2 * (1 + τ) * t ^ 2) + τ * (↑n ^ 2 * η * bb - (1 + τ) * u ^ 2 * SS u x) + (t ^ 2 * ((1 + τ) * ((1 + τ) * SS t x - 2 * ∑ i, Bt n t (x i)) + BB n t + τ * BB n t) + τ * (1 + τ) * u ^ 2 * SS u x) - ((1 + τ) * t ^ 2 * (… + BB n t) + ((1 + τ) ^ 2 * t ^ 2 * 0 + ↑n ^ 2 * τ * η * bb + τ * (1 + τ) * t ^ 2 * SS t x)) = (1 + τ) * t ^ 2 * 0 -/ ring
  --> h2 : ∫ (u_1 : ℝ) in s..a, -↑n ^ 2 + τ * (η * ↑n ^ 2 * bb / (1 + τ) - u ^ 2 * SS u x) / u_1 ^ 2 ≤ ∫ (u : ℝ) in s..a, Et n x u
  have K := isq' ha ((2-η)*n^2*bb)
  --> K : IntegrableOn (fun t => (2 - η) * ↑n ^ 2 * bb / t ^ 2) (Ioi a) volume ∧ ∫ (t : ℝ) in Ioi a, (2 - η) * ↑n ^ 2 * bb / t ^ 2 = (2 - η) * ↑n ^ 2 * bb / a
  have S := IntegrableOn.mono_set (So_int hx) (Ioi_subset_Ioi ha.le)
  --> S : IntegrableOn (fun t => So t x) (Ioi a) volume
  have h3 := setIntegral_mono_on (S.sub K.1) (I.mono_set (Ioi_subset_Ioi ha.le)) measurableSet_Ioi fun t ht => by
    --> t : ℝ;  ht : t ∈ Ioi a  ⊢ ((fun t => So t x) - fun t => (2 - η) * ↑n ^ 2 * bb / t ^ 2) t ≤ Et n x t
    have := Finset.sum_le_sum (s := Finset.univ) fun i _ => Bt_le (ha.trans ht) n (x i)
    --> this : ∑ i, Bt n t (x i) ≤ ∑ i, bb / t ^ 2
    simp at this
    --> this : ∑ i, Bt n t (x i) ≤ ↑n ^ 2 * (bb / t ^ 2)
    simp only [Et, Pi.sub_apply]; /-> ⊢ So t x - (2 - η) * ↑n ^ 2 * bb / t ^ 2 ≤ So t x - 2 * ∑ i, Bt n t (x i) + BB n t -/ linear_combination 2*this + h t (sa.trans (le_of_lt ht))
  --> h3 : ∫ (x_1 : ℝ) in Ioi a, ((fun t => So t x) - fun t => (2 - η) * ↑n ^ 2 * bb / t ^ 2) x_1 ≤ ∫ (x_1 : ℝ) in Ioi a, Et n x x_1
  rw [integral_sub' S K.1, K.2, splitI (So_int hx) ha.le (ha.le.trans ab)] at h3
  --> h3 : ((∫ (t : ℝ) in a..b, So t x) + ∫ (t : ℝ) in Ioi b, So t x) - (2 - η) * ↑n ^ 2 * bb / a ≤ ∫ (x_1 : ℝ) in Ioi a, Et n x x_1
  have h4 : 0 ≤ ∫ t in Ioi b, So t x := integral_nonneg fun _ => So_nn ..
  have h5 : off (fun i j => cl a b ‖x i - x j‖) = (∫ t in a..b, So t x)/√π := by
    simp only [So, off, cl, ← Finset.sum_div]
    --> ⊢ (∑ i, ∑ i_1 ∈ Finset.univ.erase i, ∫ (t : ℝ) in a..b, rexp (-t ^ 2 * ‖x i - x i_1‖ ^ 2)) / √π = (∫ (t : ℝ) in a..b, ∑ x_1, ∑ x_2 ∈ Finset.univ.erase x_1, g t (x x_1 - x x_2)) / √π
    rw [intervalIntegral.integral_finset_sum fun i _ => Continuous.intervalIntegrable (by fun_prop) _ _]
    --> ⊢ … = (∑ i, ∫ (x_1 : ℝ) in a..b, ∑ x_2 ∈ Finset.univ.erase i, g x_1 (x i - x x_2)) / √π
    congr! 2
    --> x✝ : Fin (n ^ 2);  a✝ : x✝ ∈ Finset.univ
    --> ⊢ ∑ i ∈ Finset.univ.erase x✝, ∫ (t : ℝ) in a..b, rexp (-t ^ 2 * ‖x x✝ - x i‖ ^ 2) = ∫ (x_1 : ℝ) in a..b, ∑ x_2 ∈ Finset.univ.erase x✝, g x_1 (x x✝ - x x_2)
    rw [intervalIntegral.integral_finset_sum fun i _ => Continuous.intervalIntegrable (by fun_prop) _ _]; /-> ⊢ … = ∑ i ∈ Finset.univ.erase x✝, ∫ (x_1 : ℝ) in a..b, g x_1 (x x✝ - x i) -/ rfl
  rw [J.2] at h2; rw [intervalIntegral.integral_const, smul_eq_mul] at h1
  --> h1 : (s - 0) * -↑n ^ 2 ≤ ∫ (u : ℝ) in 0..s, Et n x u
  --> h2 : -↑n ^ 2 * (a - s) + … * (1 / s - 1 / a) ≤ ∫ (u : ℝ) in s..a, Et n x u
  rw [h5, show coulomb n x = √π * coulomb n x / √π by field_simp, e]
  --> ⊢ (∫ (t : ℝ) in a..b, So t x) / √π + … - … ≤ ((∫ (t : ℝ) in 0..s, Et n x t) + ((∫ (t : ℝ) in s..a, Et n x t) + ∫ (t : ℝ) in Ioi a, Et n x t)) / √π
  linear_combination (h1+h2+h3+h4)/√π
end WC
end

/-! ## Positivity of the certificate at every radius -/
noncomputable section
namespace WC
open MeasureTheory Real Finset Numerics

def TM (τ f : ℝ) (p : ℕ → ℝ) := |f - ∑ k ∈ range 4, p k * τ^k| ≤ p 4
def tmul (p q : ℕ → ℝ) (k : ℕ) : ℝ := if k < 4 then ∑ j ∈ range (k+1), p j * q (k-j) else ∑ j ∈ range 5, |p j| * ∑ l ∈ range (j+1), |q (4-l)|
lemma TM.mul {τ f g p q} (ht : |τ| ≤ 1) (a : TM τ f p) (b : TM τ g q) : TM τ (f*g) (tmul p q) := by
  let u (f : ℝ) (p : ℕ → ℝ) (k : ℕ) := if k = 4 then f - ∑ k ∈ range 4, p k * τ^k else p k * τ^k
  have hu {f p} (a : TM τ f p) (k) : |u f p k| ≤ |p k| := by
    simp only [u]; split_ifs with h
    --> h : k = 4  ⊢ |f - ∑ k ∈ range 4, p k * τ ^ k| ≤ |p k|
    · exact le_trans a (h ▸ le_abs_self _)
    --> h : ¬k = 4  ⊢ |p k * τ ^ k| ≤ |p k|
    · grw [abs_mul, abs_pow, ht]; /-> ⊢ |p k| * 1 ^ k ≤ |p k| -/ simp
  calc _ = |∑ j ∈ range 5, u f p j * ∑ l ∈ range (j+1), u g q (4-l)| := by
        congr 1; simp [sum_range_succ, tmul, u]; ring
    _ ≤ _ := by
      rw [tmul, if_neg (by simp)]; grw [abs_sum_le_sum_abs]; gcongr 1
      --> i : ℕ;  a✝ : i ∈ range 5
      --> ⊢ |u f p i * ∑ l ∈ range (i + 1), u g q (4 - l)| ≤ |p i| * ∑ l ∈ range (i + 1), |q (4 - l)|
      grw [abs_mul, abs_sum_le_sum_abs, hu a]; gcongr 2; /-> a✝¹ : i✝ ∈ range 5;  a✝ : i ∈ range (i✝ + 1)  ⊢ |u g q (4 - i)| ≤ |q (4 - i)| -/ exact hu b _
lemma em_tm {τ a b : ℝ} (t0 : 0 ≤ τ) (t1 : τ ≤ 1) (ha : 0 ≤ a) (hb : 0 ≤ b) : TM τ (rexp (-(a*τ+b*τ^2))) (Numerics.em a b) := by
  have k {z : ℝ} (hz : 0 ≤ z) : |rexp (-z) - (1-z+z^2/2-z^3/6)| ≤ 4*z^4 := by
    rcases le_total z 1 with h | h
    --> h : z ≤ 1
    · have := exp_bound (x := -z) (by rwa [abs_neg, abs_of_nonneg hz]) (n := 4) (by simp)
      --> this : |rexp (-z) - ∑ m ∈ range 4, (-z) ^ m / ↑m.factorial| ≤ |(-z)| ^ 4 * (↑(Nat.succ 4) / (↑(Nat.factorial 4) * ↑4))
      rw [abs_neg, abs_of_nonneg hz, abs_le] at this
      --> this : -(z ^ 4 * …) ≤ rexp (-z) - ∑ m ∈ range 4, (-z) ^ m / ↑m.factorial ∧ rexp (-z) - ∑ m ∈ range 4, (-z) ^ m / ↑m.factorial ≤ z ^ 4 * (↑(Nat.succ 4) / (↑(Nat.factorial 4) * ↑4))
      norm_num [sum_range_succ, Nat.factorial] at this
      --> this : 1 + -z + z ^ 2 / 2 + (-z) ^ 3 / 6 ≤ rexp (-z) + z ^ 4 * (5 / 96) ∧ rexp (-z) ≤ z ^ 4 * (5 / 96) + (1 + -z + z ^ 2 / 2 + (-z) ^ 3 / 6)
      rw [abs_le]; /-> ⊢ -(4 * z ^ 4) ≤ … ∧ rexp (-z) - (1 - z + z ^ 2 / 2 - z ^ 3 / 6) ≤ 4 * z ^ 4 -/ constructor <;> linarith [this.1, this.2, pow_nonneg hz 4]
    --> h : 1 ≤ z
    · have : rexp (-z) ≤ 1 := by simpa
      have p (n) (k : n ≤ 4) := pow_le_pow_right₀ h k
      --> p : ∀ n ≤ 4, z ^ n ≤ z ^ 4
      rw [abs_le]; constructor <;> linarith [exp_pos (-z), p 1 (by simp), p 2 (by simp), p 3 (by simp), pow_nonneg hz 2, pow_nonneg hz 3]
  have h := k (z := a*τ+b*τ^2) (by positivity)
  --> h : |rexp (-(a * τ + b * τ ^ 2)) - (1 - (a * τ + b * τ ^ 2) + (a * τ + b * τ ^ 2) ^ 2 / 2 - (a * τ + b * τ ^ 2) ^ 3 / 6)| ≤ 4 * (a * τ + b * τ ^ 2) ^ 4
  have h1 : (a*τ+b*τ^2)^4 ≤ (a*1+b*1^2)^4 := by gcongr
  have h2 : b^2*τ^4 ≤ b^2*1^4 := by gcongr
  have h3 : 3*a^2*b*τ^4+3*a*b^2*τ^5+b^3*τ^6 ≤ 6*a^2*b*1^4+12*a*b^2*1^5+6*b^3*1^6 := by gcongr <;> linarith [pow_nonneg hb 3]
  have h4 : 0 ≤ b^2*τ^4 := by positivity
  have h5 : 0 ≤ 3*a^2*b*τ^4+3*a*b^2*τ^5+b^3*τ^6 := by positivity
  rw [TM]; rw [abs_le] at h ⊢
  --> h : -(4 * (a * τ + b * τ ^ 2) ^ 4) ≤ … ∧ rexp (-(a * τ + b * τ ^ 2)) - (1 - (a * τ + b * τ ^ 2) + (a * τ + b * τ ^ 2) ^ 2 / 2 - (a * τ + b * τ ^ 2) ^ 3 / 6) ≤ 4 * (a * τ + b * τ ^ 2) ^ 4
  --> ⊢ -Numerics.em a b 4 ≤ rexp (-(a * τ + b * τ ^ 2)) - ∑ k ∈ range 4, Numerics.em a b k * τ ^ k ∧ rexp (-(a * τ + b * τ ^ 2)) - ∑ k ∈ range 4, Numerics.em a b k * τ ^ k ≤ Numerics.em a b 4
  generalize rexp _ = E at h ⊢
  --> E : ℝ;  h : -(4 * (a * τ + b * τ ^ 2) ^ 4) ≤ E - … ∧ E - … ≤ 4 * (a * τ + b * τ ^ 2) ^ 4
  --> ⊢ -Numerics.em a b 4 ≤ E - … ∧ E - … ≤ Numerics.em a b 4
  simp [sum_range_succ, Numerics.em]; /-> ⊢ -(b * (a + b) ^ 2) ≤ E - (1 + -(a * τ) + (a ^ 2 / 2 - b) * τ ^ 2 + (a * b - a ^ 3 / 6) * τ ^ 3) + 4 * (a + b) ^ 4 + b ^ 2 ∧ E ≤ 4 * (a + b) ^ 4 + (b ^ 2 + b * (a + b) ^ 2) + (1 + -(a * τ) + (a ^ 2 / 2 - b) * τ ^ 2 + (a * b - a ^ 3 / 6) * τ ^ 3) -/ constructor <;> linarith [h.1, h.2]
lemma TM.smul {τ f p} (h : TM τ f p) (c : ℝ) : |c*f - ∑ k ∈ range 4, c * p k * τ^k| ≤ |c| * p 4 := by
  simp only [mul_assoc, ← mul_sum, ← mul_sub, abs_mul]; gcongr; /-> ⊢ |f - ∑ i ∈ range 4, p i * τ ^ i| ≤ p 4 -/ exact h
def Fn (p f : ℕ) (s : ℝ) := ∑ a ∈ range NA, cf p f a * rexp (-ex p a * s)
def val (q t : ℕ) (r : ℝ) := tC q t * (r^tN q t * Fn (pq q) (tG q t) (r^2) * Fn (pq q) (tF q t) (r^2))
lemma pq_lt (q) : pq q < 2 := by unfold pq; /-> ⊢ (if q = 1 then 1 else 0) < 2 -/ split_ifs <;> simp
lemma al_pos (H : FL) {a} (h : a ∈ range NA) : 0 < al a := H.f0.2.2.2.2.2 a (mem_range.1 h)
lemma val_tm (H : FL) (q t i) {τ r : ℝ} (t0 : 0 ≤ τ) (t1 : τ ≤ 1) (g0 : 0 ≤ grid (pq q) i) (g1 : 0 ≤ lin (pq q) i 1)
    (hr : r = grid (pq q) i + lin (pq q) i 1 * τ) :
    |val q t r - ∑ k ∈ range 4, tC q t * Tm q (2*i+pq q) t k * τ^k| ≤ |tC q t| * Tm q (2*i+pq q) t 4 := by
  have := pq_lt q
  --> this : pq q < 2
  generalize hc : 2*i+pq q = c
  --> c : ℕ;  hc : 2 * i + pq q = c
  --> ⊢ |val q t r - ∑ k ∈ range 4, tC q t * Tm q c t k * τ ^ k| ≤ |tC q t| * Tm q c t 4
  have c1 : c % 2 = pq q := by omega
  have c2 : c / 2 = i := by omega
  have ht : |τ| ≤ 1 := by rwa [abs_of_nonneg t0]
  have E (a) (ha : a ∈ range NA) : TM τ (rexp (-ex (pq q) a * r^2)) (Em c a) := by
    have := al_pos H ha
    --> this : 0 < al a
    have : 0 ≤ ex (pq q) a := by unfold ex; /-> ⊢ 0 ≤ if a = 0 then 0 else if pq q = 0 then al a else 1 / (4 * al a) -/ split_ifs <;> positivity
    have := (em_tm (a := 2*ex (pq q) a*grid (pq q) i*lin (pq q) i 1) (b := ex (pq q) a*lin (pq q) i 1^2) t0 t1 (by positivity) (by positivity)).smul (rexp (-ex (pq q) a*grid (pq q) i^2))
    rw [abs_exp, ← exp_add] at this
    simp only [TM, Em, c1, c2, hr]; refine le_trans (le_of_eq ?_) this; congr 3; /-> ⊢ -ex (pq q) a * (grid (pq q) i + lin (pq q) i 1 * τ) ^ 2 = -ex (pq q) a * grid (pq q) i ^ 2 + -(2 * ex (pq q) a * grid (pq q) i * lin (pq q) i 1 * τ + ex (pq q) a * lin (pq q) i 1 ^ 2 * τ ^ 2) -/ ring
  have F (f) : TM τ (Fn (pq q) f (r^2)) (Fm c f) := by
    simp only [TM, Fm, c1, Fn, sum_mul]
    --> ⊢ |∑ a ∈ range NA, cf (pq q) f a * rexp (-ex (pq q) a * r ^ 2) - ∑ x ∈ range 4, ∑ i ∈ range NA, (if x < 4 then cf (pq q) f i else |cf (pq q) f i|) * Em c i x * τ ^ x| ≤ ∑ x ∈ range NA, (if 4 < 4 then cf (pq q) f x else |cf (pq q) f x|) * Em c x 4
    rw [sum_comm, ← sum_sub_distrib]; grw [abs_sum_le_sum_abs]; gcongr with a ha
    --> a : ℕ;  ha : a ∈ range NA
    --> ⊢ |… - ∑ x ∈ range 4, (if x < 4 then cf (pq q) f a else |cf (pq q) f a|) * Em c a x * τ ^ x| ≤ (if 4 < 4 then cf (pq q) f a else |cf (pq q) f a|) * Em c a 4
    simpa [sum_range_succ] using (E a ha).smul (cf (pq q) f a)
  have L : TM τ r (lin (c%2) (c/2)) := by simp [TM, c1, c2, hr, sum_range_succ, lin]
  have P (n) : TM τ (r^n) (Pm n c) := by
    induction n with
    --> ⊢ TM τ (r ^ 0) (Pm 0 c)
    | zero => rw [show Pm 0 c = fun k => if k = 0 then 1 else 0 from funext fun k => by rw [Pm]; rfl]; /-> ⊢ TM τ (r ^ 0) fun k => if k = 0 then 1 else 0 -/ simp [TM]
    | succ n ih =>
      --> ih : TM τ (r ^ n) (Pm n c)  ⊢ TM τ (r ^ (n + 1)) (Pm (n + 1) c)
      rw [show Pm (n+1) c = tmul (Pm n c) (lin (c%2) (c/2)) from funext fun k => by rw [Pm]; /-> k : ℕ  ⊢ (if n + 1 = 0 then if k = 0 then 1 else 0 else if k < 4 then ∑ j ∈ range (k + 1), Pm (n + 1 - 1) c j * lin (c % 2) (c / 2) (k - j) else ∑ j ∈ range 5, |Pm (n + 1 - 1) c j| * ∑ l ∈ range (j + 1), |lin (c % 2) (c / 2) (4 - l)|) = tmul (Pm n c) (lin (c % 2) (c / 2)) k -/ rfl]
      --> ⊢ TM τ (r ^ (n + 1)) (tmul (Pm n c) (lin (c % 2) (c / 2)))
      exact ih.mul ht L
  exact (((P _).mul ht (F _)).mul ht (F _)).smul _
lemma gather (P : ℕ → Prop) [DecidablePred P] (f : ℕ → ℝ) (n) :
    ∑ m ∈ range (Nat.count P n), f (∑ t ∈ range n, if P t ∧ Nat.count P t = m then t else 0) = ∑ t ∈ range n, if P t then f t else 0 := by
  rw [← sum_filter]; symm
  --> ⊢ ∑ a ∈ range n with P a, f a = …
  have e : ((range n).filter P).image (Nat.count P) = range (Nat.count P n) := by
    induction n with
    --> ⊢ image (Nat.count P) (filter P (range 0)) = range (Nat.count P 0)
    | zero => simp
    --> ih : image (Nat.count P) (filter P (range n)) = range (Nat.count P n)
    --> ⊢ image (Nat.count P) (filter P (range (n + 1))) = range (Nat.count P (n + 1))
    | succ n ih => by_cases h : P n <;> simp [range_add_one, filter_insert, Nat.count_succ, h, ih]
  rw [← e, sum_image fun a ha b hb => Nat.count_injective (mem_filter.1 ha).2 (mem_filter.1 hb).2]
  --> ⊢ ∑ a ∈ range n with P a, f a = ∑ x ∈ range n with P x, f (∑ t ∈ range n, if P t ∧ Nat.count P t = Nat.count P x then t else 0)
  refine sum_congr rfl fun t ht => ?_
  --> t : ℕ;  ht : t ∈ filter P (range n)
  --> ⊢ f t = f (∑ t_1 ∈ range n, if P t_1 ∧ Nat.count P t_1 = Nat.count P t then t_1 else 0)
  rw [mem_filter] at ht
  --> ht : t ∈ range n ∧ P t
  rw [sum_eq_single_of_mem t ht.1 fun b _ hb => if_neg fun h => hb (Nat.count_injective h.1 ht.2 h.2)]; /-> ⊢ f t = f (if P t ∧ Nat.count P t = Nat.count P t then t else 0) -/ simp [ht.2]
lemma scatter (H : FL) {q} (hq : q < 5) (f v : ℕ → ℝ) : ∑ a ∈ range (dim q), ∑ b ∈ range (dim q), v a * (∑ m ∈ range (cnt q a b), f (idx q a b m)) * v b = ∑ t ∈ range (nt q), f t * (v (tA q t) * v (tB q t)) := by
  have e (a b n) : cnt0 q a b n = Nat.count (fun t => tA q t = a ∧ tB q t = b) n := by
    rw [Nat.count_eq_card_filter_range, card_filter]; /-> ⊢ cnt0 q a b n = ∑ i ∈ range n, if tA q i = a ∧ tB q i = b then 1 else 0 -/ rfl
  simp only [cnt, idx, e, gather, mul_sum, sum_mul]
  --> ⊢ ∑ x ∈ range (dim q), ∑ x_1 ∈ range (dim q), ∑ i ∈ range (nt q), (v x * if tA q i = x ∧ tB q i = x_1 then f i else 0) * v x_1 = …
  rw [sum_comm_cycle]; refine sum_congr rfl fun t ht => ?_
  --> t : ℕ;  ht : t ∈ range (nt q)
  --> ⊢ ∑ x ∈ range (dim q), ∑ y ∈ range (dim q), (v x * if tA q t = x ∧ tB q t = y then f t else 0) * v y = f t * (v (tA q t) * v (tB q t))
  have := (H.f2 q hq).2.2 t (mem_range.1 ht)
  --> this : tA q t < dim q ∧ tB q t < dim q
  simp [ite_and, this]; /-> ⊢ v (tA q t) * f t * v (tB q t) = f t * (v (tA q t) * v (tB q t)) -/ ring
lemma domin {n} {M E : ℕ → ℕ → ℝ} {w : ℕ → ℝ} (hw : ∀ a < n, 0 < w a)
    (h : psd n fun a b => M a b - if a = b then ∑ e ∈ range n, (|E a e| + |E e a|) * w a / w e / 2 else 0) (v : ℕ → ℝ) :
    ∑ a ∈ range n, ∑ b ∈ range n, |v a| * E a b * |v b| ≤ ∑ a ∈ range n, ∑ b ∈ range n, v a * M a b * v b := by
  have := h v
  simp +contextual only [mul_sub, sub_mul, sum_sub_distrib, sub_nonneg, mul_ite, ite_mul, mul_zero, zero_mul, sum_ite_eq, if_true] at this
  --> this : ∑ x ∈ range n, (v x * ∑ x_1 ∈ range n, (|E x x_1| + |E x_1 x|) * w x / w x_1 / 2) * v x ≤ ∑ x ∈ range n, ∑ x_1 ∈ range n, v x * M x x_1 * v x_1
  refine le_trans ?_ this
  --> ⊢ … ≤ ∑ x ∈ range n, (v x * ∑ x_1 ∈ range n, (|E x x_1| + |E x_1 x|) * w x / w x_1 / 2) * v x
  simp only [mul_sum, sum_mul, add_mul, mul_add, add_div, sum_add_distrib]
  --> ⊢ … ≤ ∑ x ∈ range n, ∑ i ∈ range n, v x * (|E x i| * w x / w i / 2) * v x + ∑ x ∈ range n, ∑ i ∈ range n, v x * (|E i x| * w x / w i / 2) * v x
  conv_rhs => rhs; rw [sum_comm]
  --> ⊢ … ≤ … + ∑ y ∈ range n, ∑ x ∈ range n, v x * (|E y x| * w x / w y / 2) * v x
  simp only [← sum_add_distrib]; gcongr 2 with a ha b hb
  --> a : ℕ;  ha : a ∈ range n;  b : ℕ;  hb : b ∈ range n
  --> ⊢ |v a| * E a b * |v b| ≤ v a * (|E a b| * w a / w b / 2) * v a + v b * (|E a b| * w b / w a / 2) * v b
  have := hw a (mem_range.1 ha); have := hw b (mem_range.1 hb)
  --> this✝ : 0 < w a;  this : 0 < w b
  trans |v a| * |E a b| * |v b|
  --> ⊢ |v a| * E a b * |v b| ≤ |v a| * |E a b| * |v b|
  · gcongr; /-> ⊢ E a b ≤ |E a b| -/ exact le_abs_self _
  --> ⊢ |v a| * |E a b| * |v b| ≤ v a * (|E a b| * w a / w b / 2) * v a + v b * (|E a b| * w b / w a / 2) * v b
  have : 0 ≤ |E a b| * (|v a| * w a - |v b| * w b)^2 := by positivity
  field_simp; rw [← sq_abs (v a), ← sq_abs (v b)]; /-> ⊢ |v a| * |E a b| * |v b| * w a * w b * 2 ≤ |E a b| * (|v a| ^ 2 * w a ^ 2 + w b ^ 2 * |v b| ^ 2) -/ linarith
lemma approx {q r} {f e v : ℕ → ℝ} (h : ∀ t < nt q, |val q t r - f t| ≤ e t) :
    ∑ t ∈ range (nt q), f t * (v (tA q t) * v (tB q t)) ≤ ∑ t ∈ range (nt q), val q t r * (v (tA q t) * v (tB q t)) + ∑ t ∈ range (nt q), e t * (|v (tA q t)| * |v (tB q t)|) := by
  rw [← sum_add_distrib]; gcongr 1 with t ht
  --> t : ℕ;  ht : t ∈ range (nt q)
  --> ⊢ f t * (v (tA q t) * v (tB q t)) ≤ val q t r * (v (tA q t) * v (tB q t)) + e t * (|v (tA q t)| * |v (tB q t)|)
  grw [← h t (mem_range.1 ht), ← abs_mul, ← abs_mul, ← neg_le_abs]; /-> ⊢ f t * (v (tA q t) * v (tB q t)) ≤ … + -((val q t r - f t) * (v (tA q t) * v (tB q t))) -/ linarith
def cl' (r : ℝ) := (∫ t in tlo..thi, rexp (-t^2*r^2)) / √π
lemma cl_nn (H : FL) (r) : 0 ≤ cl' r := div_nonneg (intervalIntegral.integral_nonneg H.f0.2.1 fun _ _ => (exp_pos _).le) (sqrt_nonneg _)
lemma cou_le (H : FL) (i) (τ : ℝ) : ∑ k ∈ range 4, cou i k * τ^k ≤ cl' (grid 0 i + lin 0 i 1 * τ) := by
  have b (T r : ℝ) (n) : T^(2*n+1) * boys n ((T*r)^2) = ∫ t in 0..T, t^(2*n) * rexp (-t^2*r^2) := by
    have := intervalIntegral.smul_integral_comp_mul_left (fun t => t^(2*n) * rexp (-t^2*r^2)) T (a := 0) (b := 1)
    --> this : T • ∫ (x : ℝ) in 0..1, (T * x) ^ (2 * n) * rexp (-(T * x) ^ 2 * r ^ 2) = ∫ (x : ℝ) in T * 0..T * 1, x ^ (2 * n) * rexp (-x ^ 2 * r ^ 2)
    rw [mul_zero, mul_one] at this
    --> this : … = ∫ (x : ℝ) in 0..T, x ^ (2 * n) * rexp (-x ^ 2 * r ^ 2)
    simp only [← this, boys, smul_eq_mul, ← intervalIntegral.integral_const_mul]; congr 1; ext t; /-> t : ℝ  ⊢ T ^ (2 * n + 1) * (t ^ (2 * n) * rexp (-(T * r) ^ 2 * t ^ 2)) = T * ((T * t) ^ (2 * n) * rexp (-(T * t) ^ 2 * r ^ 2)) -/ ring_nf
  by_cases h : tlo * grid 0 i < 7
  swap; /-> h : ¬tlo * grid 0 i < 7 -/ simpa [cou, mom, h] using cl_nn H _
  --> h : tlo * grid 0 i < 7
  have m (n) : mom i n = (∫ t in tlo..thi, t^(2*n) * rexp (-t^2*grid 0 i^2))/√π := by
    rw [mom, if_pos h, b, b, intervalIntegral.integral_interval_sub_left] <;> exact Continuous.intervalIntegrable (by fun_prop) _ _
  have k (r s : ℝ) : (∫ t in tlo..thi, t^(2*0) * rexp (-t^2*s^2)) - (r^2-s^2) * ∫ t in tlo..thi, t^(2*1) * rexp (-t^2*s^2) ≤ ∫ t in tlo..thi, rexp (-t^2*r^2) := by
    rw [← intervalIntegral.integral_const_mul, ← intervalIntegral.integral_sub]
    --> ⊢ ∫ (x : ℝ) in tlo..thi, x ^ (2 * 0) * rexp (-x ^ 2 * s ^ 2) - (r ^ 2 - s ^ 2) * (x ^ (2 * 1) * rexp (-x ^ 2 * s ^ 2)) ≤ …
    refine intervalIntegral.integral_mono H.f0.2.1 ?_ ?_ fun t => ?_
    --> ⊢ IntervalIntegrable (fun x => …) volume tlo thi
    any_goals exact Continuous.intervalIntegrable (by fun_prop) _ _
    --> t : ℝ
    --> ⊢ t ^ (2 * 0) * rexp (-t ^ 2 * s ^ 2) - (r ^ 2 - s ^ 2) * (t ^ (2 * 1) * rexp (-t ^ 2 * s ^ 2)) ≤ rexp (-t ^ 2 * r ^ 2)
    have := add_one_le_exp (-t^2*r^2 - -t^2*s^2)
    --> this : -t ^ 2 * r ^ 2 - -t ^ 2 * s ^ 2 + 1 ≤ rexp (-t ^ 2 * r ^ 2 - -t ^ 2 * s ^ 2)
    rw [exp_sub, le_div_iff₀ (exp_pos _)] at this; simp only [Nat.reduceMul]; /-> this : (-t ^ 2 * r ^ 2 - -t ^ 2 * s ^ 2 + 1) * rexp (-t ^ 2 * s ^ 2) ≤ rexp (-t ^ 2 * r ^ 2)  ⊢ t ^ 0 * rexp (-t ^ 2 * s ^ 2) - (r ^ 2 - s ^ 2) * (t ^ 2 * rexp (-t ^ 2 * s ^ 2)) ≤ rexp (-t ^ 2 * r ^ 2) -/ linarith
  have k2 (r : ℝ) : mom i 0 - (r^2-grid 0 i^2)*mom i 1 ≤ cl' r := by
    rw [m, m, cl']; /-> ⊢ (∫ (t : ℝ) in tlo..thi, t ^ (2 * 0) * rexp (-t ^ 2 * grid 0 i ^ 2)) / √π - (r ^ 2 - grid 0 i ^ 2) * ((∫ (t : ℝ) in tlo..thi, t ^ (2 * 1) * rexp (-t ^ 2 * grid 0 i ^ 2)) / √π) ≤ (∫ (t : ℝ) in tlo..thi, rexp (-t ^ 2 * r ^ 2)) / √π -/ linear_combination k r (grid 0 i) / √π
  refine le_trans ?_ (k2 _); simp [sum_range_succ, cou]; /-> ⊢ mom i 0 ≤ mom i 0 - ((grid 0 i + lin 0 i 1 * τ) ^ 2 - grid 0 i ^ 2) * mom i 1 + mom i 1 * lin 0 i 1 ^ 2 * τ ^ 2 + 2 * mom i 1 * grid 0 i * lin 0 i 1 * τ -/ linarith
def QF (q r) (v : ℕ → ℝ) := ∑ t ∈ range (nt q), val q t r * (v (tA q t) * v (tB q t)) + (if q = 0 then 2 * v 0^2 else 0) * cl' r
lemma cell (H : FL) {q i} (hq : q < 5) (hi : i < NC) (h4 : ¬(q = 4 ∧ 0 < i)) {τ r : ℝ} (t0 : 0 ≤ τ) (t1 : τ ≤ 1)
    (hr : r = grid (pq q) i + lin (pq q) i 1 * τ) (v) : 0 ≤ QF q r v := by
  obtain ⟨g0, g1⟩ := (H.f1 _ (pq_lt q)).2.2 i hi
  --> g0 : 0 ≤ grid (pq q) i;  g1 : 0 ≤ lin (pq q) i 1
  have a := approx (v := v) fun t _ => val_tm H q t i t0 t1 g0 g1 hr
  --> a : ∑ t ∈ range (nt q), (∑ k ∈ range 4, tC q t * Tm q (2 * i + pq q) t k * τ ^ k) * (v (tA q t) * v (tB q t)) ≤ ∑ t ∈ range (nt q), val q t r * (v (tA q t) * v (tB q t)) + ∑ t ∈ range (nt q), |tC q t| * Tm q (2 * i + pq q) t 4 * (|v (tA q t)| * |v (tB q t)|)
  unfold QF
  --> ⊢ 0 ≤ ∑ t ∈ range (nt q), val q t r * (v (tA q t) * v (tB q t)) + (if q = 0 then 2 * v 0 ^ 2 else 0) * cl' r
  set w := if q = 0 then 2 * v 0^2 else 0
  --> ⊢ 0 ≤ ∑ t ∈ range (nt q), val q t r * (v (tA q t) * v (tB q t)) + w * cl' r
  set c := 2*i+pq q
  set E := ∑ t ∈ range (nt q), |tC q t| * Tm q c t 4 * (|v (tA q t)| * |v (tB q t)|)
  let M (k) := ∑ t ∈ range (nt q), tC q t * Tm q c t k * (v (tA q t) * v (tB q t))
  have b (K) (hK : K < 4) : E ≤ ∑ k ∈ range (K+1), (M k + w * cou i k) := by
    have := domin (E := err q c) (H.f2 q hq).2.1 ((H.f5 i hi q hq K hK).resolve_left h4) v
    --> this : ∑ a ∈ range (dim q), ∑ b ∈ range (dim q), |v a| * err q c a b * |v b| ≤ ∑ a ∈ range (dim q), ∑ b ∈ range (dim q), (v a * ∑ k ∈ range (K + 1), (ent q (2 * i + pq q) a b k + if b = 0 ∧ a = 0 ∧ q = 0 then 2 * cou i k else 0)) * v b
    refine (scatter H hq (fun t => |tC q t| * Tm q c t 4) (|v ·|)).ge.trans (this.trans_eq ?_)
    --> ⊢ ∑ a ∈ range (dim q), ∑ b ∈ range (dim q), (v a * ∑ k ∈ range (K + 1), (ent q (2 * i + pq q) a b k + if b = 0 ∧ a = 0 ∧ q = 0 then 2 * cou i k else 0)) * v b = …
    simp only [mul_sum, sum_mul]; rw [sum_comm_cycle]; congr! 1 with k
    --> k : ℕ;  a✝ : k ∈ range (K + 1)
    --> ⊢ ∑ x ∈ range (dim q), ∑ y ∈ range (dim q), v x * (ent q (2 * i + pq q) x y k + if y = 0 ∧ x = 0 ∧ q = 0 then 2 * cou i k else 0) * v y = M k + w * cou i k
    simp only [mul_add, add_mul, sum_add_distrib]; congr 1
    --> ⊢ ∑ x ∈ range (dim q), ∑ x_1 ∈ range (dim q), v x * ent q (2 * i + pq q) x x_1 k * v x_1 = M k
    · exact scatter H hq (fun t => tC q t * Tm q c t k) v
    --> ⊢ ∑ x ∈ range (dim q), ∑ x_1 ∈ range (dim q), (v x * if x_1 = 0 ∧ x = 0 ∧ q = 0 then 2 * cou i k else 0) * v x_1 = w * cou i k
    · simp [ite_and, (H.f2 q hq).1, w]; congr 1; /-> ⊢ v 0 * (2 * cou i k) * v 0 = 2 * v 0 ^ 2 * cou i k -/ ring
  have d : w * ∑ k ∈ range 4, cou i k * τ^k ≤ w * cl' r := by
    simp only [w]; split_ifs with h
    --> h : q = 0  ⊢ 2 * v 0 ^ 2 * ∑ k ∈ range 4, cou i k * τ ^ k ≤ 2 * v 0 ^ 2 * cl' r
    · subst h hr; gcongr; /-> hq : 0 < 5;  h4 : ¬(0 = 4 ∧ 0 < i);  g0 : 0 ≤ grid (pq 0) i;  g1 : 0 ≤ lin (pq 0) i 1;  a : ∑ t ∈ range (nt 0), (∑ k ∈ range 4, tC 0 t * Tm 0 c t k * τ ^ k) * (v (tA 0 t) * v (tB 0 t)) ≤ ∑ t ∈ range (nt 0), val 0 t (grid (pq 0) i + lin (pq 0) i 1 * τ) * (v (tA 0 t) * v (tB 0 t)) + E  ⊢ ∑ k ∈ range 4, cou i k * τ ^ k ≤ cl' (grid (pq 0) i + lin (pq 0) i 1 * τ) -/ exact cou_le H i τ
    --> h : ¬q = 0  ⊢ 0 * ∑ k ∈ range 4, cou i k * τ ^ k ≤ 0 * cl' r
    · simp
  have a2 := le_trans (a := ∑ k ∈ range 4, M k * τ^k) (le_of_eq (by simp only [M, sum_mul]; rw [sum_comm]; congr! 2; ring)) a
  --> a2 : ∑ k ∈ range 4, M k * τ ^ k ≤ ∑ t ∈ range (nt q), val q t r * (v (tA q t) * v (tB q t)) + E
  have b0 := b 0 (by simp); have b1 := b 1 (by simp); have b2 := b 2 (by simp); have b3 := b 3 (by simp)
  --> b0 : E ≤ ∑ k ∈ range (0 + 1), (M k + w * cou i k);  b1 : E ≤ ∑ k ∈ range (1 + 1), (M k + w * cou i k)
  --> b2 : E ≤ ∑ k ∈ range (2 + 1), (M k + w * cou i k);  b3 : E ≤ ∑ k ∈ range (3 + 1), (M k + w * cou i k)
  simp only [sum_range_succ, sum_range_zero] at b0 b1 b2 b3 a2 d
  --> b0 : E ≤ 0 + (M 0 + w * cou i 0);  b1 : E ≤ 0 + (M 0 + w * cou i 0) + (M 1 + w * cou i 1)
  --> b2 : E ≤ 0 + (M 0 + w * cou i 0) + (M 1 + w * cou i 1) + (M 2 + w * cou i 2)
  --> b3 : E ≤ 0 + (M 0 + w * cou i 0) + (M 1 + w * cou i 1) + (M 2 + w * cou i 2) + (M 3 + w * cou i 3)
  --> a2 : 0 + M 0 * τ ^ 0 + M 1 * τ ^ 1 + M 2 * τ ^ 2 + M 3 * τ ^ 3 ≤ …
  --> d : w * (0 + cou i 0 * τ ^ 0 + cou i 1 * τ ^ 1 + cou i 2 * τ ^ 2 + cou i 3 * τ ^ 3) ≤ w * cl' r
  have : 0 ≤ 1-τ := by linarith
  linear_combination (1-τ)*(b0+τ*b1+τ^2*b2)+τ^3*b3+a2+d
lemma decay {n : ℕ} {b R r : ℝ} (hR : 0 < R) (h : R ≤ r) (k : n ≤ 2*b*R^2) : r^n*rexp (-b*r^2) ≤ R^n*rexp (-b*R^2) := by
  obtain ⟨u, hu, rfl⟩ : ∃ u ≥ 0, r = R*(u+1) := ⟨(r-R)/R, div_nonneg (by linarith) hR.le, by field_simp; /-> ⊢ r = r - R + R -/ ring⟩
  --> ⊢ (R * (u + 1)) ^ n * rexp (-b * (R * (u + 1)) ^ 2) ≤ R ^ n * rexp (-b * R ^ 2)
  trans (R*rexp u)^n*rexp (-b*(R*(u+1))^2)
  --> ⊢ (R * (u + 1)) ^ n * rexp (-b * (R * (u + 1)) ^ 2) ≤ (R * rexp u) ^ n * rexp (-b * (R * (u + 1)) ^ 2)
  · gcongr; /-> ⊢ u + 1 ≤ rexp u -/ exact add_one_le_exp _
  --> ⊢ (R * rexp u) ^ n * rexp (-b * (R * (u + 1)) ^ 2) ≤ R ^ n * rexp (-b * R ^ 2)
  rw [mul_pow, mul_assoc, ← exp_nat_mul, ← exp_add]; gcongr 2
  --> ⊢ ↑n * u + -b * (R * (u + 1)) ^ 2 ≤ -b * R ^ 2
  linear_combination u*k + u^2/2*(n.cast_nonneg.trans k)
def pen (q) (v : ℕ → ℝ) := ∑ t ∈ range (nt q), |tlin q t| * v (tB q t)^2
def nu (q r) := if grid (pq q) NC ≤ r then r^2 * rexp (-ex (pq q) (lead q) * r^2) / tdel else 0
lemma nu_nn (H : FL) (q r) : 0 ≤ nu q r := by have := H.f17.1; unfold nu; /-> this : 0 < tdel  ⊢ 0 ≤ if grid (pq q) NC ≤ r then r ^ 2 * rexp (-ex (pq q) (lead q) * r ^ 2) / tdel else 0 -/ positivity
lemma tail (H : FL) {q} (hq : q < 4) {r} (h : grid (pq q) NC ≤ r) (v) : 0 ≤ QF q r v + nu q r * pen q v := by
  have R := (H.f1 _ (pq_lt q)).2.1
  --> R : 0 < grid (pq q) NC
  have r0 := R.trans_le h
  --> r0 : 0 < r
  have h5 : q < 5 := by omega
  have b := domin (E := errT q) (H.f2 q h5).2.1 (H.f4 q hq) v
  --> b : ∑ a ∈ range (dim q), ∑ b ∈ range (dim q), |v a| * errT q a b * |v b| ≤ ∑ a ∈ range (dim q), ∑ b ∈ range (dim q), v a * (∑ m ∈ range (cnt q a b), tlim q (idx q a b m) - if a = b then tdel * ttot q else 0) * v b
  unfold errT at b
  --> b : ∑ a ∈ range (dim q), ∑ b ∈ range (dim q), (|v a| * ∑ m ∈ range (cnt q a b), terr q (idx q a b m)) * |v b| ≤ …
  simp +contextual only [mul_sub, sub_mul, sum_sub_distrib, mul_ite, ite_mul, mul_zero, zero_mul, sum_ite_eq, if_true] at b
  --> b : … ≤ ∑ x ∈ range (dim q), ∑ x_1 ∈ range (dim q), (v x * ∑ m ∈ range (cnt q x x_1), tlim q (idx q x x_1 m)) * v x_1 - ∑ x ∈ range (dim q), v x * (tdel * ttot q) * v x
  rw [scatter H h5, scatter H h5] at b
  --> b : ∑ t ∈ range (nt q), terr q t * (|v (tA q t)| * |v (tB q t)|) ≤ ∑ t ∈ range (nt q), tlim q t * (v (tA q t) * v (tB q t)) - …
  let E := rexp (-ex (pq q) (lead q) * r^2)
  have E0 : 0 < E := exp_pos _
  have a := approx (q := q) (r := r) (v := v) (f := fun t => E * (tlim q t + r * tlin q t)) (e := fun t => E * terr q t) fun t ht => by
    --> t : ℕ;  ht : t < nt q  ⊢ |val q t r - E * (tlim q t + r * tlin q t)| ≤ E * terr q t
    have : val q t r = E * ∑ a ∈ range NA, ∑ b ∈ range NA, tC q t * cf (pq q) (tF q t) a * cf (pq q) (tG q t) b * (r^tN q t * rexp (-rate q a b*r^2)) := by
      simp only [val, Fn, mul_sum, sum_mul, E]; congr! 2
      --> a✝¹ : x✝¹ ∈ range NA;  a✝ : x✝ ∈ range NA
      --> ⊢ tC q t * (r ^ tN q t * (cf (pq q) (tG q t) x✝ * rexp (-ex (pq q) x✝ * r ^ 2)) * (cf (pq q) (tF q t) x✝¹ * rexp (-ex (pq q) x✝¹ * r ^ 2))) = rexp (-ex (pq q) (lead q) * r ^ 2) * (tC q t * cf (pq q) (tF q t) x✝¹ * cf (pq q) (tG q t) x✝ * (r ^ tN q t * rexp (-rate q x✝¹ x✝ * r ^ 2)))
      simp only [rate, neg_mul, add_mul, sub_mul, exp_neg, exp_add, exp_sub]; /-> ⊢ tC q t * (r ^ tN q t * (cf (pq q) (tG q t) x✝ * (rexp (ex (pq q) x✝ * r ^ 2))⁻¹) * (cf (pq q) (tF q t) x✝¹ * (rexp (ex (pq q) x✝¹ * r ^ 2))⁻¹)) = (rexp (ex (pq q) (lead q) * r ^ 2))⁻¹ * (… * (r ^ tN q t * (rexp (ex (pq q) x✝¹ * r ^ 2) * rexp (ex (pq q) x✝ * r ^ 2) / rexp (ex (pq q) (lead q) * r ^ 2))⁻¹)) -/ field_simp
    rw [this, ← mul_sub, abs_mul, abs_of_pos E0]; gcongr
    --> ⊢ |∑ a ∈ range NA, ∑ b ∈ range NA, tC q t * cf (pq q) (tF q t) a * cf (pq q) (tG q t) b * (r ^ tN q t * rexp (-rate q a b * r ^ 2)) - (tlim q t + r * tlin q t)| ≤ terr q t
    simp only [tlim, tlin, terr, mul_sum, ← sum_add_distrib, ← sum_sub_distrib]
    grw [abs_sum_le_sum_abs]; gcongr with a ha
    --> a : ℕ;  ha : a ∈ range NA  ⊢ (long)
    grw [abs_sum_le_sum_abs]; gcongr with b hb
    --> b : ℕ;  hb : b ∈ range NA  ⊢ (long)
    split_ifs with k l l
    --> k : tN q t = 0 ∧ a = lead q ∧ b = 0;  l : tN q t = 1 ∧ a = lead q ∧ b = 0 ∧ q = 0
    --> ⊢ |… - (tC q t * cf (pq q) (tF q t) a * cf (pq q) (tG q t) b + r * (tC q t * cf (pq q) (tF q t) a * cf (pq q) (tG q t) b))| ≤ 0
    · omega
    --> k : tN q t = 0 ∧ a = lead q ∧ b = 0;  l : ¬(tN q t = 1 ∧ a = lead q ∧ b = 0 ∧ q = 0)
    --> ⊢ |… - (tC q t * cf (pq q) (tF q t) a * cf (pq q) (tG q t) b + r * 0)| ≤ 0
    · simp [k, rate, show ∀ p, ex p 0 = 0 from fun _ => rfl]
    --> k : ¬(tN q t = 0 ∧ a = lead q ∧ b = 0);  l : tN q t = 1 ∧ a = lead q ∧ b = 0 ∧ q = 0
    --> ⊢ |… - (0 + r * (tC q t * cf (pq q) (tF q t) a * cf (pq q) (tG q t) b))| ≤ 0
    · simp [l.1, l.2.1, l.2.2.1, rate, show ∀ p, ex p 0 = 0 from fun _ => rfl, mul_comm r]
    --> k : ¬(tN q t = 0 ∧ a = lead q ∧ b = 0);  l : ¬(tN q t = 1 ∧ a = lead q ∧ b = 0 ∧ q = 0)
    --> ⊢ |… - (0 + r * 0)| ≤ |tC q t * cf (pq q) (tF q t) a * cf (pq q) (tG q t) b| * (grid (pq q) NC ^ tN q t * rexp (-rate q a b * grid (pq q) NC ^ 2))
    rcases (H.f3 q hq t ht a (mem_range.1 ha) b (mem_range.1 hb)).resolve_left k |>.resolve_left l with (k|k|k)|k
    --> k : tC q t = 0
    iterate 3 simp [k]
    --> k : ↑(tN q t) ≤ 2 * rate q a b * grid (pq q) NC ^ 2
    rw [mul_zero, add_zero, sub_zero, abs_mul]; gcongr 1; rw [abs_of_pos (by positivity)]; /-> ⊢ r ^ tN q t * rexp (-rate q a b * r ^ 2) ≤ grid (pq q) NC ^ tN q t * rexp (-rate q a b * grid (pq q) NC ^ 2) -/ exact decay R h k
  --> a : ∑ t ∈ range (nt q), E * (tlim q t + r * tlin q t) * (v (tA q t) * v (tB q t)) ≤ ∑ t ∈ range (nt q), val q t r * (v (tA q t) * v (tB q t)) + ∑ t ∈ range (nt q), E * terr q t * (|v (tA q t)| * |v (tB q t)|)
  simp only [mul_assoc E, ← mul_sum] at a
  --> a : E * ∑ i ∈ range (nt q), (tlim q i + r * tlin q i) * (v (tA q i) * v (tB q i)) ≤ … + E * ∑ i ∈ range (nt q), terr q i * (|v (tA q i)| * |v (tB q i)|)
  simp only [add_mul, sum_add_distrib] at a
  --> a : E * (∑ x ∈ range (nt q), tlim q x * (v (tA q x) * v (tB q x)) + ∑ x ∈ range (nt q), r * tlin q x * (v (tA q x) * v (tB q x))) ≤ …
  have d0 := H.f17.1
  --> d0 : 0 < tdel
  have d : 0 ≤ ∑ t ∈ range (nt q), (r*tlin q t*(v (tA q t)*v (tB q t)) + r^2/tdel*(|tlin q t| * v (tB q t)^2) + |tlin q t| * (tdel*∑ a ∈ range (dim q), v a*v a)) := sum_nonneg fun t ht => by
    --> t : ℕ;  ht : t ∈ range (nt q)
    --> ⊢ 0 ≤ r * tlin q t * (v (tA q t) * v (tB q t)) + r ^ 2 / tdel * (|tlin q t| * v (tB q t) ^ 2) + |tlin q t| * (tdel * ∑ a ∈ range (dim q), v a * v a)
    grw [← single_le_sum (f := fun a => v a*v a) (fun _ _ => mul_self_nonneg _) (mem_range.2 ((H.f2 q h5).2.2 t (mem_range.1 ht)).1)]
    --> ⊢ 0 ≤ … + |tlin q t| * (tdel * (v (tA q t) * v (tA q t)))
    have p (s : ℝ) : 0 ≤ |tlin q t| * ((r*v (tB q t)+s*tdel*v (tA q t))^2+3/4*(tdel*v (tA q t))^2) := by positivity
    field_simp
    --> ⊢ 0 * tdel ≤ r * v (tB q t) * (tlin q t * v (tA q t) * tdel + r * v (tB q t) * |tlin q t|) + v (tA q t) ^ 2 * tdel ^ 2 * |tlin q t|
    rcases abs_choice (tlin q t) with e | e <;> rw [e] at p ⊢
    --> p : ∀ (s : ℝ), 0 ≤ tlin q t * ((r * v (tB q t) + s * tdel * v (tA q t)) ^ 2 + 3 / 4 * (tdel * v (tA q t)) ^ 2)
    --> e : |tlin q t| = tlin q t
    --> ⊢ 0 * tdel ≤ r * v (tB q t) * (tlin q t * v (tA q t) * tdel + r * v (tB q t) * tlin q t) + v (tA q t) ^ 2 * tdel ^ 2 * tlin q t
    exacts [by linarith [p (1/2)], by linarith [p (-1/2)]]
  simp only [sum_add_distrib, ← mul_sum, ← sum_mul] at d
  --> d : 0 ≤ ∑ x ∈ range (nt q), r * tlin q x * (v (tA q x) * v (tB q x)) + r ^ 2 / tdel * ∑ i ∈ range (nt q), |tlin q i| * v (tB q i) ^ 2 + (∑ i ∈ range (nt q), |tlin q i|) * …
  simp only [mul_right_comm (v _) (tdel*_), ← sum_mul, ttot] at b
  --> b : … ≤ … - (∑ i ∈ range (dim q), v i * v i) * (tdel * ∑ t ∈ range (nt q), |tlin q t|)
  rw [QF, nu, if_pos h, pen]
  --> ⊢ 0 ≤ ∑ t ∈ range (nt q), val q t r * (v (tA q t) * v (tB q t)) + (if q = 0 then 2 * v 0 ^ 2 else 0) * cl' r + r ^ 2 * rexp (-ex (pq q) (lead q) * r ^ 2) / tdel * ∑ t ∈ range (nt q), |tlin q t| * v (tB q t) ^ 2
  linear_combination a + E*b + E*d + mul_nonneg (a := if q = 0 then 2*v 0^2 else 0) (by positivity) (cl_nn H r)
lemma QF_pen (H : FL) {q} (hq : q < 4) {r} (h : 0 ≤ r) (v) : 0 ≤ QF q r v + nu q r * pen q v := by
  by_cases c : 0 ≤ QF q r v
  --> c : 0 ≤ QF q r v
  · exact add_nonneg c (mul_nonneg (nu_nn H ..) (by unfold pen; /-> ⊢ 0 ≤ ∑ t ∈ range (nt q), |tlin q t| * v (tB q t) ^ 2 -/ positivity))
  --> c : ¬0 ≤ QF q r v
  have this (i) (hi : i ≤ NC) : grid (pq q) i ≤ r := by
    induction i with
    --> hi : 0 ≤ NC  ⊢ grid (pq q) 0 ≤ r
    | zero => rwa [(H.f1 _ (pq_lt q)).1]
    | succ i ih =>
      --> ih : i ≤ NC → grid (pq q) i ≤ r;  hi : i + 1 ≤ NC  ⊢ grid (pq q) (i + 1) ≤ r
      have a := ih (by omega)
      --> a : grid (pq q) i ≤ r
      by_contra! b
      --> b : r < grid (pq q) (i + 1)  ⊢ False
      have e : lin (pq q) i 1 = grid (pq q) (i+1) - grid (pq q) i := rfl
      have p : 0 < lin (pq q) i 1 := by linarith
      exact c (cell H (by omega) hi (by omega) (τ := (r - grid (pq q) i)/lin (pq q) i 1) (div_nonneg (by linarith) p.le) ((div_le_one p).2 (by linarith)) (by field_simp; ring) v)
  exact tail H hq (this _ le_rfl) v
lemma QF_nn (H : FL) {q} (hq : q < 4 ∧ q ≠ 0) {r} (h : 0 ≤ r) (v) : 0 ≤ QF q r v := by
  simpa [pen, tlin, hq.2] using QF_pen H hq.1 h v
lemma nu_le (H : FL) (r) : nu 0 r * (ttot 0 * ybd^2) ≤ 2*teps*rexp (-(al 2/100)*r^2) := by
  obtain ⟨a, b, -, c, d⟩ := H.f17
  --> a : 0 < tdel;  b : 0 < teps;  c : 2 ≤ 2 * (ex 0 (lead 0) - al 2 / 100) * grid 0 NC ^ 2
  --> d : grid 0 NC ^ 2 * rexp (-(ex 0 (lead 0) - al 2 / 100) * grid 0 NC ^ 2) / tdel * ybd ^ 2 * ttot 0 ≤ 2 * teps
  have : 0 ≤ ttot 0 := by unfold ttot; /-> ⊢ 0 ≤ ∑ t ∈ range (nt 0), |tlin 0 t| -/ positivity
  unfold nu; split_ifs with h; swap; rw [zero_mul]; /-> h : ¬grid (pq 0) NC ≤ r  ⊢ 0 ≤ 2 * teps * rexp (-(al 2 / 100) * r ^ 2) -/ positivity
  --> h : grid (pq 0) NC ≤ r  ⊢ r ^ 2 * rexp (-ex (pq 0) (lead 0) * r ^ 2) / tdel * (ttot 0 * ybd ^ 2) ≤ …
  grw [← d, ← decay (n := 2) (H.f1 0 two_pos).2.1 h c]
  --> ⊢ … ≤ r ^ 2 * rexp (-(ex 0 (lead 0) - al 2 / 100) * r ^ 2) / tdel * ybd ^ 2 * ttot 0 * rexp (-(al 2 / 100) * r ^ 2)
  apply le_of_eq; simp only [show pq 0 = 0 from rfl, neg_mul, sub_mul, exp_neg, exp_sub]; /-> ⊢ r ^ 2 * (rexp (ex 0 (lead 0) * r ^ 2))⁻¹ / tdel * (ttot 0 * ybd ^ 2) = r ^ 2 * (rexp (ex 0 (lead 0) * r ^ 2) / rexp (al 2 / 100 * r ^ 2))⁻¹ / tdel * ybd ^ 2 * ttot 0 * (rexp (al 2 / 100 * r ^ 2))⁻¹ -/ field_simp
lemma QF4 (H : FL) (v) : 0 ≤ QF 4 0 v :=
  cell H (by simp) H.f0.2.2.1 (by simp) le_rfl zero_le_one (by simp [(H.f1 _ (pq_lt 4)).1]) v
end WC
end

/-! ## Marks of an electron, and their derivatives -/
noncomputable section
namespace WC
open MeasureTheory Finset Numerics ComplexConjugate
open Complex (I)
variable {N : ℕ}

def un (z : ℂ) : ℂ := Complex.exp (z.arg * I)
lemma un_norm (z) : ‖un z‖ = 1 := Complex.norm_exp_ofReal_mul_I _
lemma un_mul (z : ℂ) : ‖z‖ * un z = z := Complex.norm_mul_exp_arg_mul_I z
def rr (x : Conf N) (i j : Fin N) := ‖x i - x j‖
def fr (x : Conf N) (i j : Fin N) := if i < j then un (cx (x i - x j)) else -un (cx (x j - x i))
lemma rr_comm (x : Conf N) (i j) : rr x j i = rr x i j := norm_sub_rev _ _
lemma fr_norm (x : Conf N) (i j) : ‖fr x i j‖ = 1 := by unfold fr; /-> ⊢ ‖if i < j then un (cx (x i - x j)) else -un (cx (x j - x i))‖ = 1 -/ split_ifs <;> simp [un_norm]
lemma fr_ne (x : Conf N) (i j) : fr x i j ≠ 0 := norm_ne_zero_iff.1 (by simp [fr_norm])
lemma fr_conj (x : Conf N) (i j) : conj (fr x i j) = (fr x i j)⁻¹ := (Complex.inv_eq_conj (fr_norm ..)).symm
lemma fr_comm (x : Conf N) {i j} (h : j ≠ i) : fr x j i = -1 * fr x i j := by
  rcases h.lt_or_gt with h | h <;> simp [fr, h, h.not_gt]
lemma fr_mul (x : Conf N) (i j) : cx (x i - x j) = rr x i j * fr x i j := by
  unfold fr rr; split_ifs
  --> h✝ : i < j  ⊢ cx (x i - x j) = ↑‖x i - x j‖ * un (cx (x i - x j))
  · rw [← cx.norm_map, un_mul]
  --> h✝ : ¬i < j  ⊢ cx (x i - x j) = ↑‖x i - x j‖ * -un (cx (x j - x i))
  · rw [norm_sub_rev, ← cx.norm_map, mul_neg, un_mul]; /-> ⊢ cx (x i - x j) = -cx (x j - x i) -/ simp
lemma Z_nat (a b : ℕ) (z) : Z (a-b) z = z^(a-b) * conj z^(b-a) := by unfold Z; /-> ⊢ z ^ (↑a - ↑b).toNat * (starRingEnd ℂ) z ^ (-(↑a - ↑b)).toNat = z ^ (a - b) * (starRingEnd ℂ) z ^ (b - a) -/ congr 2 <;> omega
lemma Z_fr (a b : ℕ) (r : ℝ) {e : ℂ} (h : ‖e‖ = 1) : Z (a-b) (r*e) = r^nd a b * e^a / e^b := by
  have : e ≠ 0 := norm_ne_zero_iff.1 (by simp [h])
  rw [Z_nat, map_mul, ← Complex.inv_eq_conj h]
  --> ⊢ (↑r * e) ^ (a - b) * ((starRingEnd ℂ) ↑r * e⁻¹) ^ (b - a) = ↑r ^ nd a b * e ^ a / e ^ b
  rcases le_total a b with k | k <;> obtain ⟨c, rfl⟩ := exists_add_of_le k <;> simp [nd, mul_pow, pow_add] <;> field_simp
def R0 (m g : ℕ) (r : ℝ) := r^nd m 8 * Fn 0 (2*g) (r^2)
def R1 (s m g : ℕ) (r : ℝ) := dc s m * r^(nd m 8-1) * Fn 0 (2*g) (r^2) + r^(nd m 8+1) * Fn 0 (2*g+1) (r^2)
def P0 (m g : ℕ) (i j : Fin N) (x : Conf N) : ℂ := fr x i j^m / fr x i j^8 * R0 m g (rr x i j)
def P1 (s m g : ℕ) (i j : Fin N) (x : Conf N) : ℂ := fr x i j^m / fr x i j^7 / fr x i j^(2*s) * R1 s m g (rr x i j)
def DD (s : ℕ) (i : Fin N) (F : Conf N → ℂ) (x : Conf N) := fderiv ℝ F x (ee i 0) + (1-2*s) * I * fderiv ℝ F x (ee i 1)
def HD (s) (i : Fin N) (x F F') := Sm F ∧ DD s i F x = F'
section
variable {s : ℕ} {k : Fin N} {x : Conf N} {F G : Conf N → ℂ} {a b : ℂ}
lemma HD.d (h : HD s k x F a) : DifferentiableAt ℝ F x := h.1.differentiable (by simp) x
lemma hd (h : Sm F) : HD s k x F (DD s k F x) := ⟨h, rfl⟩
lemma HD.const (c : ℂ) : HD s k x (fun _ => c) 0 := ⟨contDiff_const, by simp [DD]⟩
lemma HD.eq (h : HD s k x F a) (e : ∀ x, F x = G x) (f : a = b) : HD s k x G b := f ▸ funext e ▸ h
lemma HD.add (h : HD s k x F a) (j : HD s k x G b) : HD s k x (fun x => F x + G x) (a+b) :=
  ⟨h.1.add j.1, by rw [← h.2, ← j.2]; simp [DD, fderiv_fun_add h.d j.d]; /-> ⊢ (fderiv ℝ F x) (ee k 0) + (fderiv ℝ G x) (ee k 0) + (1 - 2 * ↑s) * I * ((fderiv ℝ F x) (ee k 1) + (fderiv ℝ G x) (ee k 1)) = (fderiv ℝ F x) (ee k 0) + (1 - 2 * ↑s) * I * (fderiv ℝ F x) (ee k 1) + ((fderiv ℝ G x) (ee k 0) + (1 - 2 * ↑s) * I * (fderiv ℝ G x) (ee k 1)) -/ ring⟩
lemma HD.mul (h : HD s k x F a) (j : HD s k x G b) : HD s k x (fun x => F x * G x) (a*G x+F x*b) :=
  ⟨h.1.mul j.1, by rw [← h.2, ← j.2]; simp [DD, fderiv_fun_mul h.d j.d]; /-> ⊢ F x * (fderiv ℝ G x) (ee k 0) + G x * (fderiv ℝ F x) (ee k 0) + (1 - 2 * ↑s) * I * (F x * (fderiv ℝ G x) (ee k 1) + G x * (fderiv ℝ F x) (ee k 1)) = ((fderiv ℝ F x) (ee k 0) + (1 - 2 * ↑s) * I * (fderiv ℝ F x) (ee k 1)) * G x + F x * ((fderiv ℝ G x) (ee k 0) + (1 - 2 * ↑s) * I * (fderiv ℝ G x) (ee k 1)) -/ ring⟩
lemma HD.pow (h : HD s k x F a) (n : ℕ) : HD s k x (fun x => F x^n) (n*F x^(n-1)*a) :=
  ⟨h.1.pow n, by rw [← h.2]; simp [DD, fderiv_fun_pow n h.d]; /-> ⊢ ↑n * F x ^ (n - 1) * (fderiv ℝ F x) (ee k 0) + (1 - 2 * ↑s) * I * (↑n * F x ^ (n - 1) * (fderiv ℝ F x) (ee k 1)) = ↑n * F x ^ (n - 1) * ((fderiv ℝ F x) (ee k 0) + (1 - 2 * ↑s) * I * (fderiv ℝ F x) (ee k 1)) -/ ring⟩
lemma HD.exp (h : HD s k x F a) : HD s k x (fun x => Complex.exp (F x)) (Complex.exp (F x)*a) :=
  ⟨h.1.cexp, by rw [← h.2]; simp [DD, h.d.hasFDerivAt.cexp.fderiv]; /-> ⊢ Complex.exp (F x) * (fderiv ℝ F x) (ee k 0) + (1 - 2 * ↑s) * I * (Complex.exp (F x) * (fderiv ℝ F x) (ee k 1)) = Complex.exp (F x) * ((fderiv ℝ F x) (ee k 0) + (1 - 2 * ↑s) * I * (fderiv ℝ F x) (ee k 1)) -/ ring⟩
lemma HD.sum {ι} {F : ι → Conf N → ℂ} {a : ι → ℂ} (S : Finset ι) (h : ∀ i, HD s k x (F i) (a i)) : HD s k x (fun x => ∑ i ∈ S, F i x) (∑ i ∈ S, a i) := by
  induction S using Finset.cons_induction with
  --> ⊢ HD s k x (fun x => ∑ i ∈ ∅, F i x) (∑ i ∈ ∅, a i)
  | empty => exact HD.const 0
  --> i : ι;  h✝ : i ∉ S;  ih : HD s k x (fun x => ∑ i ∈ S, F i x) (∑ i ∈ S, a i)
  --> ⊢ HD s k x (fun x => ∑ i ∈ cons i S h✝, F i x) (∑ i ∈ cons i S h✝, a i)
  | cons i S _ ih => simp only [sum_cons]; /-> ⊢ HD s k x (fun x => F i x + ∑ i ∈ S, F i x) (a i + ∑ i ∈ S, a i) -/ exact (h i).add ih
lemma hd_lin (L : ℂ →L[ℝ] ℂ) (i j) : HD s k x (fun x => L (cx (x i - x j))) (((if i = k then 1 else 0) - if j = k then 1 else 0) * (L 1 + (1-2*s)*I*L I)) := by
  let M : Conf N →L[ℝ] ℂ := L ∘L (cx.toContinuousLinearEquiv : Space →L[ℝ] ℂ) ∘L ((.proj i : Conf N →L[ℝ] Space) - .proj j)
  refine (hd M.contDiff).eq (fun _ => rfl) ?_
  --> ⊢ DD s k (⇑M) x = ((if i = k then 1 else 0) - if j = k then 1 else 0) * (L 1 + (1 - 2 * ↑s) * I * L I)
  rw [DD, M.fderiv]; split_ifs <;> simp [M, ee, cx, *]; /-> h✝¹ : ¬i = k;  h✝ : j = k  ⊢ -L 1 + -((1 - 2 * ↑s) * I * L I) = -((1 - 2 * ↑s) * I * L I) + -L 1 -/ ring
lemma DD_real {f : Conf N → ℝ} (h : Sm f) : DD s k (fun x => f x) x = fderiv ℝ f x (ee k 0) + (1-2*s)*I*fderiv ℝ f x (ee k 1) := by
  have := (Complex.ofRealCLM.hasFDerivAt.comp x (h.differentiable (by simp) x).hasFDerivAt).fderiv
  --> this : fderiv ℝ (⇑Complex.ofRealCLM ∘ f) x = Complex.ofRealCLM ∘SL fderiv ℝ f x
  rw [DD]; erw [this]; /-> ⊢ (Complex.ofRealCLM ∘SL fderiv ℝ f x) (ee k 0) + (1 - 2 * ↑s) * I * (Complex.ofRealCLM ∘SL fderiv ℝ f x) (ee k 1) = … -/ rfl
lemma DD_conj {f : Conf N → ℝ} (h : Sm f) (hs : s < 2) : conj (DD (1-s) k (fun x => f x) x) = DD s k (fun x => f x) x := by
  simp only [DD_real h]; /-> ⊢ (starRingEnd ℂ) (↑((fderiv ℝ f x) (ee k 0)) + (1 - 2 * ↑(1 - s)) * I * ↑((fderiv ℝ f x) (ee k 1))) = ↑((fderiv ℝ f x) (ee k 0)) + (1 - 2 * ↑s) * I * ↑((fderiv ℝ f x) (ee k 1)) -/ interval_cases s <;> norm_num
lemma hd_P (H : FL) (hs : s < 2) (m g i j) : HD s k x (P0 m g i j) (((if i = k then 1 else 0) - if j = k then 1 else 0) * P1 s m g i j x) := by
  set d : ℂ := (if i = k then 1 else 0) - if j = k then 1 else 0
  --> ⊢ HD s k x (P0 m g i j) (d * P1 s m g i j x)
  have a : HD s k x (fun x => rr x i j * fr x i j) (d*(2*s)) := (hd_lin 1 i j).eq (fun x => fr_mul x i j) (by congr 1; /-> ⊢ 1 1 + (1 - 2 * ↑s) * I * 1 I = 2 * ↑s -/ simp [mul_assoc])
  have b : HD s k x (fun x => conj (rr x i j * fr x i j)) (d*(2-2*s)) := (hd_lin Complex.conjCLE i j).eq (fun x => by rw [fr_mul]; rfl) (by congr 1; simp [mul_assoc]; /-> ⊢ 1 + (1 - 2 * ↑s) = 2 - 2 * ↑s -/ ring)
  clear_value d
  have e (x : Conf N) : rr x i j * fr x i j * conj (rr x i j * fr x i j) = rr x i j^2 := by
    have := fr_ne x i j; simp [fr_conj]; /-> this : fr x i j ≠ 0  ⊢ ↑(rr x i j) * fr x i j * (↑(rr x i j) * (fr x i j)⁻¹) = ↑(rr x i j) ^ 2 -/ field_simp
  have c := (a.mul b).eq e rfl
  --> c : HD s k x (fun x => ↑(rr x i j) ^ 2) (d * (2 * ↑s) * (starRingEnd ℂ) (↑(rr x i j) * fr x i j) + ↑(rr x i j) * fr x i j * (d * (2 - 2 * ↑s)))
  generalize hc : d*(2*s)*conj (rr x i j * fr x i j) + rr x i j * fr x i j*(d*(2-2*s)) = w at c
  --> w : ℂ
  --> hc : d * (2 * ↑s) * (starRingEnd ℂ) (↑(rr x i j) * fr x i j) + ↑(rr x i j) * fr x i j * (d * (2 - 2 * ↑s)) = w
  --> c : HD s k x (fun x => ↑(rr x i j) ^ 2) w
  have f : HD s k x (fun x => Fn 0 (2*g) (rr x i j^2)) (Fn 0 (2*g+1) (rr x i j^2) * (w/2)) := by
    refine (HD.sum (range NA) fun a => (HD.const (cf 0 (2*g) a)).mul ((HD.const (-ex 0 a)).mul c).exp).eq (by simp [Fn]) ?_
    --> ⊢ ∑ i_1 ∈ range NA, (0 * Complex.exp (-↑(ex 0 i_1) * ↑(rr x i j) ^ 2) + ↑(cf 0 (2 * g) i_1) * (Complex.exp (-↑(ex 0 i_1) * ↑(rr x i j) ^ 2) * (0 * ↑(rr x i j) ^ 2 + -↑(ex 0 i_1) * w))) = ↑(Fn 0 (2 * g + 1) (rr x i j ^ 2)) * (w / 2)
    rw [Fn]; push_cast; rw [sum_mul]; congr! 1 with a
    --> a : ℕ;  a✝ : a ∈ range NA
    --> ⊢ 0 * Complex.exp (-↑(ex 0 a) * ↑(rr x i j) ^ 2) + ↑(cf 0 (2 * g) a) * (Complex.exp (-↑(ex 0 a) * ↑(rr x i j) ^ 2) * (0 * ↑(rr x i j) ^ 2 + -↑(ex 0 a) * w)) = ↑(cf 0 (2 * g + 1) a) * Complex.exp (-↑(ex 0 a) * ↑(rr x i j) ^ 2) * (w / 2)
    by_cases h : a = 0 <;> simp [cf, ex, h, show (2*g+1)/2 = g by omega]; /-> h : ¬a = 0  ⊢ ↑(dat g a) * (Complex.exp (-(↑(al a) * ↑(rr x i j) ^ 2)) * (↑(al a) * w)) = ↑(dat g a) * (2 * ↑(al a)) * Complex.exp (-(↑(al a) * ↑(rr x i j) ^ 2)) * (w / 2) -/ ring
  refine (((a.pow (m-8)).mul (b.pow (8-m))).mul f).eq (fun x => ?_) ?_
  --> a : HD s k x✝ (fun x => ↑(rr x i j) * fr x i j) (d * (2 * ↑s))
  --> b : HD s k x✝ (fun x => (starRingEnd ℂ) (↑(rr x i j) * fr x i j)) (d * (2 - 2 * ↑s))
  --> hc : d * (2 * ↑s) * (starRingEnd ℂ) (↑(rr x✝ i j) * fr x✝ i j) + ↑(rr x✝ i j) * fr x✝ i j * (d * (2 - 2 * ↑s)) = w
  --> c : HD s k x✝ (fun x => ↑(rr x i j) ^ 2) w
  --> f : HD s k x✝ (fun x => ↑(Fn 0 (2 * g) (rr x i j ^ 2))) (↑(Fn 0 (2 * g + 1) (rr x✝ i j ^ 2)) * (w / 2))
  --> ⊢ (↑(rr x i j) * fr x i j) ^ (m - 8) * (starRingEnd ℂ) (↑(rr x i j) * fr x i j) ^ (8 - m) * ↑(Fn 0 (2 * g) (rr x i j ^ 2)) = P0 m g i j x
  · rw [← Z_nat, Z_fr _ _ _ (fr_norm ..), P0, R0]; push_cast; /-> ⊢ ↑(rr x i j) ^ nd m 8 * fr x i j ^ m / fr x i j ^ 8 * ↑(Fn 0 (2 * g) (rr x i j ^ 2)) = fr x i j ^ m / fr x i j ^ 8 * (↑(rr x i j) ^ nd m 8 * ↑(Fn 0 (2 * g) (rr x i j ^ 2))) -/ ring
  have := fr_ne x i j
  --> this : fr x i j ≠ 0  ⊢ (long)
  subst hc; simp only [P1, R1, map_mul, fr_conj, Complex.conj_ofReal, nd, dc]
  --> c : HD s k x (fun x => ↑(rr x i j) ^ 2) (d * (2 * ↑s) * (starRingEnd ℂ) (↑(rr x i j) * fr x i j) + ↑(rr x i j) * fr x i j * (d * (2 - 2 * ↑s)))
  --> f : HD s k x … (↑(Fn 0 (2 * g + 1) (rr x i j ^ 2)) * ((d * (2 * ↑s) * (starRingEnd ℂ) (↑(rr x i j) * fr x i j) + ↑(rr x i j) * fr x i j * (d * (2 - 2 * ↑s))) / 2))
  --> ⊢ (long)
  have e : fr x i j^m = fr x i j^(m-8) * fr x i j^8 / fr x i j^(8-m) := by
    field_simp; simp only [← pow_add]; congr 1; /-> ⊢ m + (8 - m) = m - 8 + 8 -/ omega
  have o : m-8 = 0 ∨ 8-m = 0 := by omega
  rw [e]; generalize m-8 = p at o; generalize 8-m = q at o
  --> p q : ℕ;  o : p = 0 ∨ q = 0  ⊢ (long)
  clear a b c f
  rcases p with _ | p <;> rcases q with _ | q <;> try omega
  --> o : 0 = 0 ∨ 0 = 0  ⊢ (long)
  all_goals interval_cases s <;> simp [mul_pow, -mul_eq_mul_left_iff, -mul_eq_mul_right_iff] <;> field_simp <;> ring
end
lemma pq0 : pq 0 = 0 := rfl
lemma pq4 : pq 4 = 0 := rfl
lemma Fn0 (H : FL) (p s) : Fn p 0 s = 1 := by
  rw [Fn, sum_eq_single_of_mem 0 (mem_range.2 (Nat.zero_lt_of_lt H.f0.2.2.2.2.1))]
  --> ⊢ cf p 0 0 * Real.exp (-ex p 0 * s) = 1
  · simp [cf, ex]
  --> ⊢ ∀ b ∈ range NA, b ≠ 0 → cf p 0 b * Real.exp (-ex p b * s) = 0
  · intro a h k; /-> a : ℕ;  h : a ∈ range NA;  k : a ≠ 0  ⊢ cf p 0 a * Real.exp (-ex p a * s) = 0 -/ simp [cf, k, H.f6.2.2.2.2.2.2 a (mem_range.1 h)]
lemma Fn2 (H : FL) (s) : Fn 0 2 s = Real.exp (-al 2*s) := by
  rw [Fn, sum_eq_single_of_mem 2 (mem_range.2 H.f0.2.2.2.2.1)]
  --> ⊢ cf 0 2 2 * Real.exp (-ex 0 2 * s) = Real.exp (-al 2 * s)
  · simp [cf, ex, H.f6.2.2.2.2.2.2 2 H.f0.2.2.2.2.1]
  --> ⊢ ∀ b ∈ range NA, b ≠ 2 → cf 0 2 b * Real.exp (-ex 0 b * s) = 0
  · intro a h k; /-> a : ℕ;  h : a ∈ range NA;  k : a ≠ 2  ⊢ cf 0 2 a * Real.exp (-ex 0 a * s) = 0 -/ simp [cf, k, H.f6.2.2.2.2.2.2 a (mem_range.1 h)]
lemma Fn4 (H : FL) (s) : Fn 0 (2*hf 1) s = 0 :=
  sum_eq_zero fun a h => by simp [cf, H.f6.2.2.2.2.2.1, H.f6.2.2.2.2.2.2 a (mem_range.1 h)]
lemma sp0 (H : FL) : sp 0 = 8 := H.f6.2.2.2.1
lemma sp1 (H : FL) : sp 1 = 8 := H.f6.2.2.2.2.1
lemma P0w (H : FL) (i j) (x : Conf N) : P0 (sp 0) (hf 0) i j x = Fn 0 (2*hf 0) (rr x i j^2) := by simp [P0, R0, sp0 H, nd, fr_ne]
lemma R1w (s g r) : R1 s 8 g r = r * Fn 0 (2*g+1) (r^2) := by simp [R1, nd, dc]
def EF (b : ℕ) (i : Fin N) (x : Conf N) : ℂ := c0 b + ∑ j ∈ univ.erase i, P0 (sp b) (hf b) i j x
def YY (b) (i : Fin N) (x : Conf N) := EF b i x * (EF 0 i x)⁻¹
lemma EF0 (H : FL) (i) (x : Conf N) : EF 0 i x = (1 + ∑ j ∈ univ.erase i, Fn 0 (2*hf 0) (rr x i j^2) : ℝ) := by
  simp [EF, P0w H, c0]
lemma sum_bl (f : ℕ → ℝ) (a n) : ∑ t ∈ range (a*n), f t = ∑ k ∈ range n, ∑ m ∈ range a, f (a*k+m) := by
  induction n with
  | zero => simp
  | succ n ih => simp only [mul_add_one, sum_range_succ, sum_range_add _ (a*n), ih]
lemma R0_le (H : FL) {b r} (hb : b < nm) (h : 0 ≤ r) : |R0 (sp (bs b)) (hf (bs b)) r| ≤ ybd * Fn 0 (2*hf 0) (r^2) := by
  have p (k) (hk : k < 2*nm) : 0 ≤ ybd * Fn 0 (2*hf 0) (r^2) + (-1)^k*R0 (sp (bs (k/2))) (hf (bs (k/2))) r := by
    have := QF_nn H (q := 2) (by simp) h fun i => if i = k then 1 else 0
    --> this : 0 ≤ QF 2 r fun i => if i = k then 1 else 0
    rw [QF, H.f14.1, sum_bl, sum_eq_single_of_mem k (mem_range.2 hk) fun j hj e => by simp only [sum_range_succ, ↓H.f19 j (mem_range.1 hj)]; simp [e]] at this
    --> this : 0 ≤ ∑ m ∈ range 2, val 2 (2 * k + m) r * ((if tA 2 (2 * k + m) = k then 1 else 0) * if tB 2 (2 * k + m) = k then 1 else 0) + (if 2 = 0 then 2 * (if 0 = k then 1 else 0) ^ 2 else 0) * cl' r
    simp only [sum_range_succ, val, ↓H.f19 k hk] at this
    simpa [pq, Fn0 H, R0] using this
  have a := p (2*b) (by omega); have c := p (2*b+1) (by omega)
  --> a : 0 ≤ ybd * Fn 0 (2 * hf 0) (r ^ 2) + (-1) ^ (2 * b) * R0 (sp (bs (2 * b / 2))) (hf (bs (2 * b / 2))) r
  --> c : 0 ≤ ybd * Fn 0 (2 * hf 0) (r ^ 2) + (-1) ^ (2 * b + 1) * R0 (sp (bs ((2 * b + 1) / 2))) (hf (bs ((2 * b + 1) / 2))) r
  simp [show (2*b+1)/2 = b by omega, pow_succ (-1:ℝ) (2*b)] at a c
  --> a : 0 ≤ ybd * Fn 0 (2 * hf 0) (r ^ 2) + R0 (sp (bs b)) (hf (bs b)) r
  --> c : R0 (sp (bs b)) (hf (bs b)) r ≤ ybd * Fn 0 (2 * hf 0) (r ^ 2)
  exact abs_le.2 ⟨by linarith, by linarith⟩
lemma om_nn (H : FL) {r : ℝ} (h : 0 ≤ r) : 0 ≤ Fn 0 (2*hf 0) (r^2) :=
  nonneg_of_mul_nonneg_right ((abs_nonneg _).trans (R0_le H H.f6.1 h)) (one_pos.trans_le H.f17.2.2.1)
lemma YY_le (H : FL) {b} (hb : b < nm) (i) (x : Conf N) : ‖YY (bs b) i x‖ ≤ ybd := by
  have := H.f17.2.2.1
  --> this : 1 ≤ ybd
  rw [YY, ← div_eq_mul_inv, norm_div]
  --> ⊢ ‖EF (bs b) i x‖ / ‖EF 0 i x‖ ≤ ybd
  refine div_le_of_le_mul₀ (norm_nonneg _) (by positivity) ?_
  --> ⊢ ‖EF (bs b) i x‖ ≤ ybd * ‖EF 0 i x‖
  grw [EF0 H, Complex.norm_real, ← Real.le_norm_self, mul_add, mul_sum, EF, norm_add_le, norm_sum_le]
  --> ⊢ ‖↑(c0 (bs b))‖ + ∑ i_1 ∈ univ.erase i, ‖P0 (sp (bs b)) (hf (bs b)) i i_1 x‖ ≤ ybd * 1 + ∑ i_1 ∈ univ.erase i, ybd * Fn 0 (2 * hf 0) (rr x i i_1 ^ 2)
  refine add_le_add ?_ (sum_le_sum fun j _ => ?_)
  --> ⊢ ‖↑(c0 (bs b))‖ ≤ ybd * 1
  · unfold c0; /-> ⊢ ‖↑(if bs b < 2 then 1 else 0)‖ ≤ ybd * 1 -/ split_ifs <;> simp <;> linarith
  --> j : Fin N;  x✝ : j ∈ univ.erase i
  --> ⊢ ‖P0 (sp (bs b)) (hf (bs b)) i j x‖ ≤ ybd * Fn 0 (2 * hf 0) (rr x i j ^ 2)
  · simpa [P0, fr_norm] using R0_le H (r := rr x i j) hb (norm_nonneg _)
lemma EF_ne (H : FL) (i) (x : Conf N) : EF 0 i x ≠ 0 := by
  rw [EF0 H, Complex.ofReal_ne_zero]
  --> ⊢ 1 + ∑ j ∈ univ.erase i, Fn 0 (2 * hf 0) (rr x i j ^ 2) ≠ 0
  refine (add_pos_of_pos_of_nonneg one_pos (sum_nonneg fun j _ => ?_)).ne'
  --> j : Fin N;  x✝ : j ∈ univ.erase i  ⊢ 0 ≤ Fn 0 (2 * hf 0) (rr x i j ^ 2)
  exact om_nn H (norm_nonneg _)
lemma hd_E (H : FL) {s} (hs : s < 2) (b k i) (x : Conf N) : HD s k x (EF b i) (0 + ∑ j ∈ univ.erase i, ((if i = k then 1 else 0) - if j = k then 1 else 0) * P1 s (sp b) (hf b) i j x) :=
  (HD.const _).add (.sum _ fun _ => hd_P H hs ..)
lemma YY_sm (H : FL) (b) (i : Fin N) : Sm (YY b i) := (hd_E H two_pos b i i 0).1.mul ((hd_E H two_pos 0 i i 0).1.inv (EF_ne H i))
lemma YY0 (H : FL) (i) (x : Conf N) : YY 0 i x = 1 := mul_inv_cancel₀ (EF_ne H i x)
lemma YY1 (H : FL) (i) (x : Conf N) : YY 1 i x = (EF 0 i x)⁻¹ := by rw [YY, EF]; /-> ⊢ (↑(c0 1) + ∑ j ∈ univ.erase i, P0 (sp 1) (hf 1) i j x) * (EF 0 i x)⁻¹ = (EF 0 i x)⁻¹ -/ simp [c0, P0, R0, Fn4 H]
lemma YY_conj (H : FL) (i) (x : Conf N) : conj (YY 1 i x) = YY 1 i x := by rw [YY1 H, EF0 H, map_inv₀, Complex.conj_ofReal]
lemma YY_mul (H : FL) (b i) (x : Conf N) : YY b i x * EF 0 i x = EF b i x := inv_mul_cancel_right₀ (EF_ne H i x) _
lemma DY (H : FL) {s} (hs : s < 2) (b k i) (x : Conf N) : DD s k (YY b i) x * EF 0 i x + YY b i x * DD s k (EF 0 i) x = DD s k (EF b i) x :=
  (((hd (YY_sm H b i)).mul (hd (hd_E H hs 0 k i x).1)).eq (YY_mul H b i) rfl).2.symm
lemma DY2 (H : FL) {s} (hs : s < 2) (b) {i j} (h : j ≠ i) (x : Conf N) : DD s i (YY b j) x = YY 1 j x * (YY b j x * P1 s (sp 0) (hf 0) j i x - P1 s (sp b) (hf b) j i x) := by
  have := DY H hs b i j x
  --> this : DD s i (YY b j) x * EF 0 j x + YY b j x * DD s i (EF 0 j) x = DD s i (EF b j) x
  simp [(hd_E H hs _ _ _ _).2, h, h.symm] at this
  --> this : DD s i (YY b j) x * EF 0 j x + -(YY b j x * P1 s (sp 0) (hf 0) j i x) = -P1 s (sp b) (hf b) j i x
  rw [YY1 H, eq_inv_mul_iff_mul_eq₀ (EF_ne H _ _)]; /-> ⊢ EF 0 j x * DD s i (YY b j) x = YY b j x * P1 s (sp 0) (hf 0) j i x - P1 s (sp b) (hf b) j i x -/ linear_combination this
variable (ψ : Conf N → ℝ)
def UU (a : ℕ) (i : Fin N) (x : Conf N) : ℂ := if a < nm then mA a * (ψ x * YY (bs a) i x) + mB a * (ψ x * DD (sg a) i (YY (bs a) i) x) + mC a * (YY 1 i x * DD (sg a) i (fun x => ψ x) x) else DD (a-nm) i (fun x => ψ x) x
def UR (a i j) (x : Conf N) := fr x i j^8 / fr x i j^sp a * UU ψ a i x
def VV (a i j) (x : Conf N) := if a < nm then UR ψ a i j x else if a = nm then ψ x * YY 1 i x * YY 1 j x else UR ψ (a-nm) j i x
def PT (t : ℕ) (i j : Fin N) (x : Conf N) : ℂ := val 0 t (rr x i j) * (conj (VV ψ (tA 0 t) i j x) * VV ψ (tB 0 t) i j x)
def OT (t : ℕ) (i : Fin N) (x : Conf N) : ℂ := val 4 t 0 * (conj (UU ψ (tA 4 t) i x) * UU ψ (tB 4 t) i x)
def Base (b) := b < nm ∧ bs b = b ∧ mA b = 1 ∧ mB b = 0 ∧ mC b = 0
lemma UU_base {b} (h : Base b) (i x) : UU ψ b i x = ψ x * YY b i x := by unfold Base at h; /-> h : b < nm ∧ bs b = b ∧ mA b = 1 ∧ mB b = 0 ∧ mC b = 0 -/ simp [UU, h]
lemma UU0 (H : FL) (i x) : UU ψ 0 i x = ψ x := by rw [UU_base ψ H.f6.2.1, YY0 H, mul_one]
lemma UU1 (H : FL) (i x) : UU ψ 1 i x = ψ x * YY 1 i x := UU_base ψ H.f6.2.2.1 i x
lemma UUp (s i x) : UU ψ (nm+s) i x = DD s i (fun x => ψ x) x := by simp [UU]
lemma VVl {a} (h : a < nm) (i j x) : VV ψ a i j x = UR ψ a i j x := if_pos h
lemma VVp (i j x) : VV ψ nm i j x = ψ x * YY 1 i x * YY 1 j x := by simp [VV]
lemma VV0 (H : FL) (i j x) : VV ψ 0 i j x = ψ x := by simp [VVl ψ H.f6.2.1.1, UR, sp0 H, fr_ne, UU0 ψ H]
lemma VV1 (H : FL) (i j x) : VV ψ 1 i j x = ψ x * YY 1 i x := by simp [VVl ψ H.f6.2.2.1.1, UR, sp1 H, fr_ne, UU1 ψ H]
lemma VVs (H : FL) {a} (h : a < 2*nm) (i j x) : VV ψ (sw a) i j x = VV ψ a j i x := by
  unfold sw; split_ifs with p q
  --> p : a = 0 ∨ a = nm  ⊢ VV ψ a i j x = VV ψ a j i x
  · rcases p with rfl | rfl <;> simp only [VV0 ψ H, VVp]; /-> h : nm < 2 * nm  ⊢ ↑(ψ x) * YY 1 i x * YY 1 j x = ↑(ψ x) * YY 1 j x * YY 1 i x -/ ring
  --> p : ¬(a = 0 ∨ a = nm);  q : a < nm  ⊢ VV ψ (a + nm) i j x = VV ψ a j i x
  all_goals unfold VV; split_ifs <;> first | omega | simp
end WC
end

/-! ## The lower bound -/
noncomputable section
namespace WC
open MeasureTheory Finset Numerics ComplexConjugate
open Complex (I)
set_option maxHeartbeats 1000000
variable {N : ℕ} (ψ : Conf N → ℝ)
lemma rowL (H : FL) {k} (hk : k < NL) (i x) : ∑ j ∈ univ.erase i, ∑ m ∈ range 5, PT ψ (nt 1+5*k+m) i j x + ∑ m ∈ range 3, OT ψ (nt 1+3*k+m) i x = 0 := by
  obtain ⟨ha, hb, e, h⟩ := H.f10 k hk
  --> ha : lA k < nm;  hb : lB k < nm;  e : sp (lB k) = sp (lA k)
  generalize lA k = a at *; generalize lB k = b at *
  --> a : ℕ;  ha : a < nm;  b : ℕ;  hb : b < nm;  e : sp b = sp a
  obtain ⟨hs, hy, e1, e2⟩ := H.f8 a ha
  --> hs : sg a < 2;  hy : bs a < nm ∧ bs (bs a) = bs a ∧ mA (bs a) = 1 ∧ mB (bs a) = 0 ∧ mC (bs a) = 0
  --> e1 : mA a = 0 ∨ sp a = sp (bs a);  e2 : mB a = 0 ∨ sp a + 2 * sg a = sp (bs a) + 1
  have p (j) : ∑ m ∈ range 5, PT ψ (nt 1+5*k+m) i j x = lC k * conj (UU ψ b i x) * (UU ψ a i x * P0 (sp 0) (hf 0) i j x - ψ x * (mA a * P0 (sp (bs a)) (hf (bs a)) i j x) - ψ x * (mB a * P1 (sg a) (sp (bs a)) (hf (bs a)) i j x) + ψ x * YY (bs a) i x * (mB a * P1 (sg a) (sp 0) (hf 0) i j x)) := by
    have := fr_ne x i j
    --> this : fr x i j ≠ 0
    have q1 (g) : mA a * P0 (sp (bs a)) g i j x = mA a * (fr x i j^sp a / fr x i j^8 * R0 (sp (bs a)) g (rr x i j)) := by
      rcases e1 with e | e <;> simp [e, P0]
    have q2 (m g) : mB a * P1 (sg a) m g i j x = mB a * (fr x i j^m*fr x i j^sp a / fr x i j^8 / fr x i j^sp (bs a) * R1 (sg a) m g (rr x i j)) := by
      rcases e2 with e | e
      --> e : mB a = 0
      · simp [e]
      --> e : sp a + 2 * sg a = sp (bs a) + 1
      have : fr x i j^(2*sg a) = fr x i j^(sp (bs a)+1)/fr x i j^sp a := by rw [← e]; field_simp; /-> ⊢ fr x i j ^ (2 * sg a) * fr x i j ^ sp a = fr x i j ^ (sp a + 2 * sg a) -/ ring
      rw [P1, this]; field_simp; /-> ⊢ ↑(mB a) * fr x i j * ↑(R1 (sg a) m g (rr x i j)) * fr x i j ^ sp (bs a) = ↑(mB a) * fr x i j ^ (sp (bs a) + 1) * ↑(R1 (sg a) m g (rr x i j)) -/ ring
    rw [q1, q2, q2, P0w H]
    simp only [sum_range_succ, sum_range_zero, PT, val, ↓h, pq0, Fn0 H, VV0 ψ H, VV1 ψ H, VVl ψ ha, VVl ψ hb, VVl ψ hy.1, UR, e, UU_base ψ hy, sp0 H, R1w, map_mul, map_div₀, map_pow, fr_conj, inv_pow]
    simp only [R0, R1]; push_cast; field_simp; ring
  have d := DY H hs (bs a) i i x
  --> d : DD (sg a) i (YY (bs a) i) x * EF 0 i x + YY (bs a) i x * DD (sg a) i (EF 0 i) x = DD (sg a) i (EF (bs a) i) x
  have q (b) : ∑ j ∈ univ.erase i, P1 (sg a) (sp b) (hf b) i j x = DD (sg a) i (EF b i) x := by
    rw [(hd_E H hs b i i x).2, zero_add]; /-> ⊢ … = ∑ j ∈ univ.erase i, ((if i = i then 1 else 0) - if j = i then 1 else 0) * P1 (sg a) (sp b) (hf b) i j x -/ exact sum_congr rfl fun j h => by simp [ne_of_mem_erase h]
  have r (b) : ∑ j ∈ univ.erase i, P0 (sp b) (hf b) i j x = EF b i x - c0 b := by rw [EF]; /-> ⊢ ∑ j ∈ univ.erase i, P0 (sp b) (hf b) i j x = ↑(c0 b) + ∑ j ∈ univ.erase i, P0 (sp b) (hf b) i j x - ↑(c0 b) -/ ring
  simp only [p, ← mul_sum, sum_add_distrib, sum_sub_distrib, q, r]
  --> ⊢ ↑(lC k) * (starRingEnd ℂ) (UU ψ b i x) * (UU ψ a i x * (EF 0 i x - ↑(c0 0)) - ↑(ψ x) * (↑(mA a) * (EF (bs a) i x - ↑(c0 (bs a)))) - ↑(ψ x) * (↑(mB a) * DD (sg a) i (EF (bs a) i) x) + ↑(ψ x) * YY (bs a) i x * (↑(mB a) * DD (sg a) i (EF 0 i) x)) + … = 0
  simp only [sum_range_succ, sum_range_zero, OT, val, ↓h, Fn0 H, UU0 ψ H, UUp]
  --> ⊢ … + (0 + ↑(lC k * (0 ^ 0 * 1 * 1)) * ((starRingEnd ℂ) (UU ψ b i x) * UU ψ a i x) + ↑(-lC k * mA a * c0 (bs a) * (0 ^ 0 * 1 * 1)) * ((starRingEnd ℂ) (UU ψ b i x) * ↑(ψ x)) + ↑(-lC k * mC a * (0 ^ 0 * 1 * 1)) * ((starRingEnd ℂ) (UU ψ b i x) * DD (sg a) i (fun x => ↑(ψ x)) x)) = 0
  generalize conj (UU ψ b i x) = w
  --> w : ℂ
  --> ⊢ ↑(lC k) * w * … + (0 + ↑(lC k * (0 ^ 0 * 1 * 1)) * (w * UU ψ a i x) + … * (w * ↑(ψ x)) + ↑(-lC k * mC a * (0 ^ 0 * 1 * 1)) * (w * DD (sg a) i (fun x => ↑(ψ x)) x)) = 0
  have y1 : YY 1 i x * EF 0 i x = 1 := by rw [YY1 H, inv_mul_cancel₀ (EF_ne H i x)]
  rw [UU, if_pos ha, show c0 0 = 1 from rfl]; push_cast
  linear_combination lC k * w * (mA a*ψ x*YY_mul H (bs a) i x + mB a*ψ x*d + mC a*DD (sg a) i (fun x => ψ x) x*y1)
lemma psm (S : Sm ψ) : Sm fun x => (ψ x : ℂ) := Complex.ofRealCLM.contDiff.comp S
lemma hd_q (H : FL) (S : Sm ψ) {s} (hs : s < 2) (i x) : HD s i x (fun x => ψ x * ψ x * YY 1 i x) (2 * ψ x * conj (UU ψ (3-s) i x)) := by
  refine (((hd (psm ψ S)).mul (hd (psm ψ S))).mul (hd (YY_sm H 1 i))).eq (fun _ => rfl) ?_
  --> ⊢ (DD s i (fun x => ↑(ψ x)) x * ↑(ψ x) + ↑(ψ x) * DD s i (fun x => ↑(ψ x)) x) * YY 1 i x + ↑(ψ x) * ↑(ψ x) * DD s i (YY 1 i) x = 2 * ↑(ψ x) * (starRingEnd ℂ) (UU ψ (3 - s) i x)
  have c := DD_conj (k := i) (x := x) (f := fun x => (YY 1 i x).re) (Complex.reCLM.contDiff.comp (YY_sm H 1 i)) hs
  --> c : (starRingEnd ℂ) (DD (1 - s) i (fun x => ↑(YY 1 i x).re) x) = DD s i (fun x => ↑(YY 1 i x).re) x
  simp only [Complex.conj_eq_iff_re.1 (YY_conj H _ _)] at c
  --> c : (starRingEnd ℂ) (DD (1 - s) i (fun x => YY 1 i x) x) = DD s i (fun x => YY 1 i x) x
  rw [show 3-s = 2+(1-s) by omega, UU, if_pos (by have := H.f6.1; /-> this : 3 < nm  ⊢ 2 + (1 - s) < nm -/ omega)]
  --> ⊢ … = 2 * ↑(ψ x) * (starRingEnd ℂ) (↑(mA (2 + (1 - s))) * (↑(ψ x) * YY (bs (2 + (1 - s))) i x) + ↑(mB (2 + (1 - s))) * (↑(ψ x) * DD (sg (2 + (1 - s))) i (YY (bs (2 + (1 - s))) i) x) + ↑(mC (2 + (1 - s))) * (YY 1 i x * DD (sg (2 + (1 - s))) i (fun x => ↑(ψ x)) x))
  simp only [H.f7 (1-s) (by omega), map_add, map_mul, c, DD_conj S hs, YY_conj H, Complex.conj_ofReal]; push_cast; /-> ⊢ … = 2 * ↑(ψ x) * (0 * (↑(ψ x) * YY 1 i x) + 0.5 * (↑(ψ x) * DD s i (fun x => YY 1 i x) x) + 1 * (YY 1 i x * DD s i (fun x => ↑(ψ x)) x)) -/ ring
def Null (f : Conf N → ℂ) := Integrable f ∧ ∫ x, f x = 0
lemma Null.add {f g : Conf N → ℂ} (a : Null f) (b : Null g) : Null fun x => f x + g x := ⟨a.1.add b.1, by rw [integral_add a.1 b.1, a.2, b.2, add_zero]⟩
lemma Null.mul {f : Conf N → ℂ} (a : Null f) (c : ℂ) : Null fun x => c * f x := ⟨a.1.const_mul c, by rw [integral_const_mul, a.2, mul_zero]⟩
lemma Null.sum {ι} {f : ι → Conf N → ℂ} {S : Finset ι} (a : ∀ i ∈ S, Null (f i)) : Null fun x => ∑ i ∈ S, f i x :=
  ⟨integrable_finset_sum _ fun i h => (a i h).1, (integral_finset_sum _ fun i h => (a i h).1).trans (sum_eq_zero fun i h => (a i h).2)⟩
lemma null_d {F : Conf N → ℂ} (S : Sm F) (K : HasCompactSupport F) (v) : Null fun x => fderiv ℝ F x v := by
  have i : Integrable fun x => fderiv ℝ F x v := ((S.continuous_fderiv (by simp)).clm_apply continuous_const).integrable_of_hasCompactSupport (K.fderiv_apply ℝ _)
  refine ⟨i, ?_⟩
  --> ⊢ ∫ (x : Conf N), (fun x => (fderiv ℝ F x) v) x = 0
  simpa using integral_mul_fderiv_eq_neg_fderiv_mul_of_integrable (μ := volume) (f := fun _ => 1) (g := F) (v := v) (by simp) (by simpa using i) (by simpa using S.continuous.integrable_of_hasCompactSupport K) (by simp) fun x _ => S.differentiable (by simp) x
lemma stein (H : FL) (S : Sm ψ) (K : HasCompactSupport ψ) {s} (hs : s < 2) {i} {G G' f : Conf N → ℂ} (h : ∀ x, HD s i x G (G' x))
    (e : ∀ x, f x = 2 * ψ x * conj (UU ψ (3-s) i x) * G x + ψ x * ψ x * YY 1 i x * G' x) : Null f := by
  have a (x) := (hd_q ψ H S hs i x).mul (h x)
  --> a : ∀ (x : Conf N), HD s i x (fun x => ↑(ψ x) * ↑(ψ x) * YY 1 i x * G x) (2 * ↑(ψ x) * (starRingEnd ℂ) (UU ψ (3 - s) i x) * G x + ↑(ψ x) * ↑(ψ x) * YY 1 i x * G' x)
  have b := null_d (a 0).1 (K.mono fun x => by simp +contextual)
  --> b : ∀ (v : Conf N), Null fun x => (fderiv ℝ (fun x => ↑(ψ x) * ↑(ψ x) * YY 1 i x * G x) x) v
  rw [funext fun x => (e x).trans (a x).2.symm]
  --> ⊢ Null (DD s i fun x => ↑(ψ x) * ↑(ψ x) * YY 1 i x * G x)
  exact (b _).add ((b _).mul _)
lemma spq (H : FL) {s} (hs : s < 2) : 3-s < nm ∧ sp (3-s) = 7+2*s := by
  have := (H.f7 (1-s) (by omega)).1; have := H.f6.1
  --> this✝ : sp (2 + (1 - s)) + 2 * (1 - s) = 9;  this : 3 < nm
  rw [show 3-s = 2+(1-s) by omega]; /-> ⊢ 2 + (1 - s) < nm ∧ sp (2 + (1 - s)) = 7 + 2 * s -/ omega
lemma rowW (H : FL) (S : Sm ψ) (K : HasCompactSupport ψ) {k} (hk : k < NW) {i j} (ij : j ≠ i) : Null fun x => ∑ m ∈ range 6, PT ψ (nt 1+5*NL+6*k+m) i j x := by
  obtain ⟨hs, hb, e, h⟩ := H.f11 k hk
  --> hs : wS k < 2;  hb : wB k < nm ∧ bs (wB k) = wB k ∧ mA (wB k) = 1 ∧ mB (wB k) = 0 ∧ mC (wB k) = 0
  --> e : wM k + sp (wB k) = 15 + 2 * wS k
  generalize wS k = s at *; generalize wB k = b at *
  --> s : ℕ;  hs : s < 2;  b : ℕ;  hb : b < nm ∧ bs b = b ∧ mA b = 1 ∧ mB b = 0 ∧ mC b = 0
  --> e : wM k + sp b = 15 + 2 * s
  refine stein ψ H S K hs (i := i) (fun x => (hd_P H hs (wM k) (wG k) i j).mul (hd (YY_sm H b j))) fun x => ?_
  --> x : Conf N
  --> ⊢ … = 2 * ↑(ψ x) * (starRingEnd ℂ) (UU ψ (3 - s) i x) * (P0 (wM k) (wG k) i j x * YY b j x) + ↑(ψ x) * ↑(ψ x) * YY 1 i x * (((if i = i then 1 else 0) - if j = i then 1 else 0) * P1 s (wM k) (wG k) i j x * YY b j x + P0 (wM k) (wG k) i j x * DD s i (YY b j) x)
  have := fr_ne x i j
  --> this : fr x i j ≠ 0
  have q : fr x i j^wM k = fr x i j^(15+2*s)/fr x i j^sp b := by rw [← e]; field_simp; /-> ⊢ fr x i j ^ wM k * fr x i j ^ sp b = fr x i j ^ (wM k + sp b) -/ ring
  simp only [sum_range_succ, sum_range_zero, PT, val, ↓h, pq0, Fn0 H, VV0 ψ H, VV1 ψ H, VVp, VVs ψ H (a := b) (by have := hb.1; clear h; omega), VVl ψ hb.1, VVl ψ (spq H hs).1, (spq H hs).2, UR, UU_base ψ hb, sp0 H, R1w, map_mul, map_div₀, map_pow, fr_conj, inv_pow, DY2 H hs b ij, P0, P1, q, ij, if_true, if_false, YY_conj H, Complex.conj_ofReal, fr_comm x ij, rr_comm x i j, mul_pow, (even_two_mul s).neg_one_pow]
  clear h
  simp only [R0, R1]; push_cast; field_simp; ring
lemma rowV (H : FL) (S : Sm ψ) (K : HasCompactSupport ψ) {k} (hk : k < NV) {i j} (ij : j ≠ i) : Null fun x => ∑ m ∈ range 4, PT ψ (nt 1+5*NL+6*NW+4*k+m) i j x := by
  obtain ⟨ha, m, e, h⟩ := H.f12 k hk
  --> ha : vA k < nm;  m : mA (vA k) = 0 ∧ mB (vA k) = 1 ∧ mC (vA k) = 0
  --> e : vM k + sp (bs (vA k)) = 15 + 2 * sg (vA k)
  generalize vA k = a at *
  --> a : ℕ;  ha : a < nm;  m : mA a = 0 ∧ mB a = 1 ∧ mC a = 0;  e : vM k + sp (bs a) = 15 + 2 * sg a
  obtain ⟨hs, hb, -, e2⟩ := H.f8 a ha
  --> hs : sg a < 2;  hb : bs a < nm ∧ bs (bs a) = bs a ∧ mA (bs a) = 1 ∧ mB (bs a) = 0 ∧ mC (bs a) = 0
  --> e2 : mB a = 0 ∨ sp a + 2 * sg a = sp (bs a) + 1
  replace e2 := e2.resolve_left (by simp [m])
  --> e2 : sp a + 2 * sg a = sp (bs a) + 1
  refine stein ψ H S K hs (i := i) (fun x => (hd_P H hs (vM k) (vG k) i j).mul (hd (YY_sm H (bs a) i))) fun x => ?_
  --> x : Conf N
  --> ⊢ … = 2 * ↑(ψ x) * (starRingEnd ℂ) (UU ψ (3 - sg a) i x) * (P0 (vM k) (vG k) i j x * YY (bs a) i x) + ↑(ψ x) * ↑(ψ x) * YY 1 i x * (((if i = i then 1 else 0) - if j = i then 1 else 0) * P1 (sg a) (vM k) (vG k) i j x * YY (bs a) i x + P0 (vM k) (vG k) i j x * DD (sg a) i (YY (bs a) i) x)
  have := fr_ne x i j
  --> this : fr x i j ≠ 0
  have q : fr x i j^vM k = fr x i j^(15+2*sg a)/fr x i j^sp (bs a) := by rw [← e]; field_simp; /-> ⊢ fr x i j ^ vM k * fr x i j ^ sp (bs a) = fr x i j ^ (vM k + sp (bs a)) -/ ring
  have q2 : fr x i j^sp a = fr x i j^(sp (bs a)+1)/fr x i j^(2*sg a) := by rw [← e2]; field_simp; /-> ⊢ fr x i j ^ sp a * fr x i j ^ (2 * sg a) = fr x i j ^ (sp a + 2 * sg a) -/ ring
  have u : UU ψ a i x = ψ x * DD (sg a) i (YY (bs a) i) x := by simp [UU, ha, m]
  simp only [sum_range_succ, sum_range_zero, PT, val, ↓h, pq0, Fn0 H, VV0 ψ H, VV1 ψ H, VVl ψ ha, VVl ψ hb.1, VVl ψ (spq H hs).1, (spq H hs).2, UR, UU_base ψ hb, map_mul, map_div₀, map_pow, fr_conj, inv_pow, P0, P1, q, q2, u, ij, if_true, if_false, YY_conj H, Complex.conj_ofReal]
  clear h
  simp only [R0, R1]; push_cast; field_simp; ring
def amp (x : Conf N) (k : ℂ) (a : ℕ) := (I / un k)^sp a * ∑ i, UU ψ a i x * conj (ph (cx (x i)) k)
lemma phase (a b : ℕ) (k : ℂ) : Z (a-b) k / I^nd a b = (-1)^(b-a) * ‖k‖^nd a b * (conj ((I/un k)^a) * (I/un k)^b) := by
  have h := Z_fr a b ‖k‖ (un_norm k); rw [un_mul] at h
  --> h : Z (↑a - ↑b) k = ↑‖k‖ ^ nd a b * un k ^ a / un k ^ b
  have : un k ≠ 0 := norm_ne_zero_iff.1 (by simp [un_norm])
  have := Complex.I_ne_zero
  --> this : I ≠ 0
  rw [h, map_pow, ← Complex.inv_eq_conj (by simp [un_norm]), show (-1:ℂ) = (I*I)⁻¹ by norm_num]
  --> ⊢ ↑‖k‖ ^ nd a b * un k ^ a / un k ^ b / I ^ nd a b = (I * I)⁻¹ ^ (b - a) * ↑‖k‖ ^ nd a b * ((I / un k)⁻¹ ^ a * (I / un k) ^ b)
  generalize I = J at *
  --> J : ℂ;  this : J ≠ 0
  --> ⊢ ↑‖k‖ ^ nd a b * un k ^ a / un k ^ b / J ^ nd a b = (J * J)⁻¹ ^ (b - a) * ↑‖k‖ ^ nd a b * ((J / un k)⁻¹ ^ a * (J / un k) ^ b)
  rcases le_total a b with k | k <;> obtain ⟨c, rfl⟩ := exists_add_of_le k <;> simp [nd, mul_pow, pow_add, div_pow] <;> field_simp
def HI (f : ℂ → ℂ) (c : ℂ) := Integrable f ∧ ∫ x, f x = c
lemma HI.mul {f d} (a : HI f d) (c : ℂ) : HI (fun x => c * f x) (c*d) := ⟨a.1.const_mul c, by rw [integral_const_mul, a.2]⟩
lemma HI.sum {ι} {f : ι → ℂ → ℂ} {c : ι → ℂ} (S : Finset ι) (a : ∀ i ∈ S, HI (f i) (c i)) : HI (fun x => ∑ i ∈ S, f i x) (∑ i ∈ S, c i) :=
  ⟨integrable_finset_sum _ fun i h => (a i h).1, (integral_finset_sum _ fun i h => (a i h).1).trans (sum_congr rfl fun i h => (a i h).2)⟩
lemma HI.eq {F G a b} (h : HI F a) (e : ∀ x, F x = G x) (f : a = b) : HI G b := f ▸ funext e ▸ h
lemma fourF (H : FL) {g a b} (g0 : 0 < g) (hg : deg g = nd a b) (z) : HI (fun k => Z (a-b) k / I^nd a b * Fn 1 (2*g) (‖k‖^2) * ph z k) (2*Real.pi*Z (a-b) z*Fn 0 (2*g) (‖z‖^2)) := by
  refine (HI.sum (range NA) fun c hc => HI.mul (hecke (al_pos H hc) z (a-b)) (cf 1 (2*g) c / I^nd a b)).eq (fun k => ?_) ?_
  --> k : ℂ
  --> ⊢ ∑ i ∈ range NA, ↑(cf 1 (2 * g) i) / I ^ nd a b * (Z (↑a - ↑b) k * EE (1 / (4 * al i)) z k) = …
  all_goals
    simp only [Fn, Complex.ofReal_sum, mul_sum, sum_mul]; refine sum_congr rfl fun c hc => ?_
    by_cases h : c = 0
    · simp [cf, h, g0.ne']
  --> c : ℕ;  hc : c ∈ range NA;  h : ¬c = 0
  --> ⊢ ↑(cf 1 (2 * g) c) / I ^ nd a b * (Z (↑a - ↑b) k * EE (1 / (4 * al c)) z k) = Z (↑a - ↑b) k / I ^ nd a b * ↑(cf 1 (2 * g) c * Real.exp (-ex 1 c * ‖k‖ ^ 2)) * ph z k
  · simp [EE, ex, h]; /-> ⊢ ↑(cf 1 (2 * g) c) / I ^ nd a b * (Z (↑a - ↑b) k * (Complex.exp (-((↑(al c))⁻¹ * 4⁻¹ * ↑‖k‖ ^ 2)) * ph z k)) = Z (↑a - ↑b) k / I ^ nd a b * (↑(cf 1 (2 * g) c) * Complex.exp (-((↑(al c))⁻¹ * 4⁻¹ * ↑‖k‖ ^ 2))) * ph z k -/ ring
  --> c : ℕ;  hc : c ∈ range NA;  h : ¬c = 0
  --> ⊢ ↑(cf 1 (2 * g) c) / I ^ nd a b * (2 * ↑Real.pi * (2 * ↑(al c)) ^ ((↑a - ↑b).natAbs + 1) * I ^ (↑a - ↑b).natAbs * Z (↑a - ↑b) z * ↑(Real.exp (-al c * ‖z‖ ^ 2))) = 2 * ↑Real.pi * Z (↑a - ↑b) z * ↑(cf 0 (2 * g) c * Real.exp (-ex 0 c * ‖z‖ ^ 2))
  · have := Complex.ofReal_ne_zero.2 (al_pos H hc).ne'
    --> this : ↑(al c) ≠ 0
    rw [show ((a:ℤ)-b).natAbs = nd a b by unfold nd; /-> ⊢ (↑a - ↑b).natAbs = a - b + (b - a) -/ omega]
    --> ⊢ ↑(cf 1 (2 * g) c) / I ^ nd a b * (2 * ↑Real.pi * (2 * ↑(al c)) ^ (nd a b + 1) * I ^ nd a b * Z (↑a - ↑b) z * ↑(Real.exp (-al c * ‖z‖ ^ 2))) = …
    simp [cf, ex, h, hg]; /-> ⊢ ↑(dat g c) / (2 * ↑(al c)) ^ (nd a b + 1) / I ^ nd a b * (… * Complex.exp (-(↑(al c) * ↑‖z‖ ^ 2))) = 2 * ↑Real.pi * Z (↑a - ↑b) z * (↑(dat g c) * Complex.exp (-(↑(al c) * ↑‖z‖ ^ 2))) -/ field_simp
lemma rowK (H : FL) {k} (hk : k < nt 1) (x) : HI (fun κ => val 1 k ‖κ‖ * (conj (amp ψ x κ (tA 1 k)) * amp ψ x κ (tB 1 k))) ((-2*Real.pi : ℝ) * ∑ i, (∑ j ∈ univ.erase i, PT ψ k i j x + OT ψ k i x)) := by
  obtain ⟨ha, hb, g0, hg, ⟨-, -, h1⟩, h⟩ := H.f9 k hk
  --> ha : tA 1 k < nm;  hb : tB 1 k < nm;  g0 : 0 < kG k;  hg : deg (kG k) = nd (sp (tA 1 k)) (sp (tB 1 k))
  --> h : (tA 0 k = tA 1 k ∧ tB 0 k = sw (tB 1 k) ∧ tN 0 k = nd (sp (tA 1 k)) (sp (tB 1 k)) ∧ tC 0 k = -kC k * (-1) ^ sp (tB 1 k) ∧ tF 0 k = 2 * kG k ∧ tG 0 k = 0) ∧ tA 4 k = tA 1 k ∧ tB 4 k = tB 1 k ∧ tN 4 k = nd (sp (tA 1 k)) (sp (tB 1 k)) ∧ tC 4 k = -kC k ∧ tF 4 k = 2 * kG k ∧ tG 4 k = 0
  --> h1 : tN 1 k = nd (sp (tA 1 k)) (sp (tB 1 k)) ∧ tC 1 k = kC k * (-1) ^ (sp (tB 1 k) - sp (tA 1 k)) ∧ tF 1 k = 2 * kG k ∧ tG 1 k = 0
  generalize tA 1 k = a at *; generalize tB 1 k = b at *
  --> a : ℕ;  ha : a < nm;  b : ℕ;  hb : b < nm;  hg : deg (kG k) = nd (sp a) (sp b)
  --> h : (tA 0 k = a ∧ tB 0 k = sw b ∧ tN 0 k = nd (sp a) (sp b) ∧ tC 0 k = -kC k * (-1) ^ sp b ∧ tF 0 k = 2 * kG k ∧ tG 0 k = 0) ∧ tA 4 k = a ∧ tB 4 k = b ∧ tN 4 k = nd (sp a) (sp b) ∧ …
  --> h1 : tN 1 k = nd (sp a) (sp b) ∧ tC 1 k = kC k * (-1) ^ (sp b - sp a) ∧ tF 1 k = 2 * kG k ∧ tG 1 k = 0
  --> ⊢ HI (fun κ => ↑(val 1 k ‖κ‖) * ((starRingEnd ℂ) (amp ψ x κ a) * amp ψ x κ b)) …
  refine (HI.sum univ fun i _ => HI.sum univ fun j _ => (fourF H g0 hg (cx (x i - x j))).mul (kC k * conj (UU ψ a i x) * UU ψ b j x)).eq (fun κ => ?_) ?_
  --> κ : ℂ
  --> ⊢ ∑ i, ∑ i_1, ↑(kC k) * (starRingEnd ℂ) (UU ψ a i x) * UU ψ b i_1 x * (Z (↑(sp a) - ↑(sp b)) κ / I ^ nd (sp a) (sp b) * ↑(Fn 1 (2 * kG k) (‖κ‖ ^ 2)) * ph (cx (x i - x i_1)) κ) = …
  · rw [sum_comm]
    --> ⊢ ∑ y, ∑ x_1, ↑(kC k) * (starRingEnd ℂ) (UU ψ a x_1 x) * UU ψ b y x * (… * ph (cx (x x_1 - x y)) κ) = …
    simp only [phase, amp, val, h1, map_mul, map_sum, mul_sum, sum_mul, map_sub, ph_sub, Complex.conj_conj, Fn0 H, pq, if_true]
    refine sum_congr rfl fun i _ => sum_congr rfl fun j _ => ?_
    --> i : Fin N;  x✝¹ : i ∈ univ;  j : Fin N;  x✝ : j ∈ univ  ⊢ (long)
    push_cast; ring
  --> ⊢ ∑ i, ∑ i_1, ↑(kC k) * (starRingEnd ℂ) (UU ψ a i x) * UU ψ b i_1 x * (2 * ↑Real.pi * Z (↑(sp a) - ↑(sp b)) (cx (x i - x i_1)) * ↑(Fn 0 (2 * kG k) (‖cx (x i - x i_1)‖ ^ 2))) = ↑(-2 * Real.pi) * …
  rw [mul_sum]; refine sum_congr rfl fun i hi => ?_
  --> i : Fin N;  hi : i ∈ univ  ⊢ … = ↑(-2 * Real.pi) * …
  rw [← sum_erase_add _ _ hi, mul_add, mul_sum]; congr 1
  --> ⊢ ∑ x_1 ∈ univ.erase i, … * UU ψ b x_1 x * (2 * ↑Real.pi * Z (↑(sp a) - ↑(sp b)) (cx (x i - x x_1)) * ↑(Fn 0 (2 * kG k) (‖cx (x i - x x_1)‖ ^ 2))) = ∑ i_1 ∈ univ.erase i, ↑(-2 * Real.pi) * PT ψ k i i_1 x
  · refine sum_congr rfl fun j hj => ?_
    --> j : Fin N;  hj : j ∈ univ.erase i
    --> ⊢ … * UU ψ b j x * (2 * ↑Real.pi * Z (↑(sp a) - ↑(sp b)) (cx (x i - x j)) * ↑(Fn 0 (2 * kG k) (‖cx (x i - x j)‖ ^ 2))) = ↑(-2 * Real.pi) * PT ψ k i j x
    rw [cx.norm_map, fr_mul, Z_fr _ _ _ (fr_norm ..), ← rr]
    --> ⊢ … * (2 * ↑Real.pi * (↑(rr x i j) ^ nd (sp a) (sp b) * fr x i j ^ sp a / fr x i j ^ sp b) * ↑(Fn 0 (2 * kG k) (rr x i j ^ 2))) = ↑(-2 * Real.pi) * PT ψ k i j x
    have := fr_ne x i j
    --> this : fr x i j ≠ 0
    simp only [PT, val, h, pq0, Fn0 H, VVs ψ H (a := b) (by omega), VVl ψ ha, VVl ψ hb, UR, map_mul, map_div₀, map_pow, fr_conj, inv_pow, fr_comm x (ne_of_mem_erase hj), mul_pow]
    --> ⊢ … = ↑(-2 * Real.pi) * (↑(-kC k * (-1) ^ sp b * (rr x i j ^ nd (sp a) (sp b) * 1 * Fn 0 (2 * kG k) (rr x i j ^ 2))) * ((fr x i j ^ 8)⁻¹ / (fr x i j ^ sp a)⁻¹ * (starRingEnd ℂ) (UU ψ a i x) * ((-1) ^ 8 * fr x i j ^ 8 / ((-1) ^ sp b * fr x i j ^ sp b) * UU ψ b j x)))
    push_cast; /-> ⊢ … = -2 * ↑Real.pi * (-↑(kC k) * (-1) ^ sp b * (↑(rr x i j) ^ nd (sp a) (sp b) * 1 * ↑(Fn 0 (2 * kG k) (rr x i j ^ 2))) * …) -/ field_simp
  --> ⊢ … * UU ψ b i x * (2 * ↑Real.pi * Z (↑(sp a) - ↑(sp b)) (cx (x i - x i)) * ↑(Fn 0 (2 * kG k) (‖cx (x i - x i)‖ ^ 2))) = ↑(-2 * Real.pi) * OT ψ k i x
  · simp [OT, val, h, pq4, Fn0 H, Z_nat, nd]; /-> ⊢ … * (2 * ↑Real.pi * (0 ^ (sp a - sp b) * 0 ^ (sp b - sp a)) * ↑(Fn 0 (2 * kG k) 0)) = 2 * ↑Real.pi * (↑(kC k) * (0 ^ (sp a - sp b + (sp b - sp a)) * ↑(Fn 0 (2 * kG k) 0)) * ((starRingEnd ℂ) (UU ψ a i x) * UU ψ b i x)) -/ ring
lemma QFc {q r} (h : ∀ v, 0 ≤ QF q r v) (v : ℕ → ℂ) : 0 ≤ (∑ t ∈ range (nt q), val q t r * (conj (v (tA q t)) * v (tB q t))).re + (if q = 0 then 2 * ((v 0).re^2+(v 0).im^2) else 0) * cl' r := by
  have a := h fun i => (v i).re; have b := h fun i => (v i).im
  --> a : 0 ≤ QF q r fun i => (v i).re;  b : 0 ≤ QF q r fun i => (v i).im
  unfold QF at a b
  --> a : 0 ≤ ∑ t ∈ range (nt q), val q t r * ((fun i => (v i).re) (tA q t) * (fun i => (v i).re) (tB q t)) + (if q = 0 then 2 * (fun i => (v i).re) 0 ^ 2 else 0) * cl' r
  --> b : 0 ≤ ∑ t ∈ range (nt q), val q t r * ((fun i => (v i).im) (tA q t) * (fun i => (v i).im) (tB q t)) + (if q = 0 then 2 * (fun i => (v i).im) 0 ^ 2 else 0) * cl' r
  split_ifs at * <;> simp [mul_add, sum_add_distrib] <;> linarith
lemma sumK (H : FL) (x) : (∑ i, (∑ j ∈ univ.erase i, ∑ k ∈ range (nt 1), PT ψ k i j x + ∑ k ∈ range (nt 1), OT ψ k i x)).re ≤ 0 := by
  obtain ⟨a, b⟩ := HI.sum (range (nt 1)) fun k hk => rowK ψ H (mem_range.1 hk) x
  --> a : Integrable (fun x_1 => ∑ i ∈ range (nt 1), ↑(val 1 i ‖x_1‖) * ((starRingEnd ℂ) (amp ψ x x_1 (tA 1 i)) * amp ψ x x_1 (tB 1 i))) volume
  --> b : ∫ (x_1 : ℂ), (fun x_2 => ∑ i ∈ range (nt 1), ↑(val 1 i ‖x_2‖) * ((starRingEnd ℂ) (amp ψ x x_2 (tA 1 i)) * amp ψ x x_2 (tB 1 i))) x_1 = ∑ i ∈ range (nt 1), ↑(-2 * Real.pi) * ∑ i_1, (∑ j ∈ univ.erase i_1, PT ψ i i_1 j x + OT ψ i i_1 x)
  have c := le_of_le_of_eq (integral_nonneg fun κ => by simpa using QFc (QF_nn H (q := 1) (by simp) (norm_nonneg κ)) (amp ψ x κ)) (integral_re a)
  --> c : 0 ≤ RCLike.re (∫ (x_1 : ℂ), ∑ i ∈ range (nt 1), ↑(val 1 i ‖x_1‖) * ((starRingEnd ℂ) (amp ψ x x_1 (tA 1 i)) * amp ψ x x_1 (tB 1 i)))
  rw [b, ← mul_sum, RCLike.re_to_complex, Complex.re_ofReal_mul, sum_comm] at c
  --> c : 0 ≤ -2 * Real.pi * (∑ y, ∑ x_1 ∈ range (nt 1), (∑ j ∈ univ.erase y, PT ψ x_1 y j x + OT ψ x_1 y x)).re
  simp only [sum_comm (s := univ.erase _), ← sum_add_distrib]
  --> ⊢ (∑ x_1, ∑ x_2 ∈ range (nt 1), (∑ x_3 ∈ univ.erase x_1, PT ψ x_2 x_1 x_3 x + OT ψ x_2 x_1 x)).re ≤ 0
  nlinarith [Real.pi_pos]
lemma rowM (H : FL) (i j x) : (∑ m ∈ range 9, PT ψ (nt 1+5*NL+6*NW+4*NV+m) i j x).re ≤ -czero * ψ x^2 * g (√(al 2)) (x i - x j) := by
  have y (i) : ∃ a : ℝ, YY 1 i x = a ∧ 0 ≤ a*(1-a) := by
    have : 0 ≤ ∑ j ∈ univ.erase i, Fn 0 (2*hf 0) (rr x i j^2) := sum_nonneg fun j _ => by
      --> x✝ : j ∈ univ.erase i  ⊢ 0 ≤ Fn 0 (2 * hf 0) (rr x i j ^ 2)
      exact om_nn H (norm_nonneg _)
    rw [YY1 H, EF0 H, ← Complex.ofReal_inv]
    --> ⊢ ∃ a, ↑(1 + ∑ j ∈ univ.erase i, Fn 0 (2 * hf 0) (rr x i j ^ 2))⁻¹ = ↑a ∧ 0 ≤ a * (1 - a)
    exact ⟨_, rfl, mul_nonneg (by positivity) (sub_nonneg.2 (inv_le_one_of_one_le₀ (by linarith)))⟩
  obtain ⟨a, ha, p⟩ := y i; obtain ⟨b, hb, -⟩ := y j
  --> a : ℝ;  ha : YY 1 i x = ↑a;  p : 0 ≤ a * (1 - a);  b : ℝ;  hb : YY 1 j x = ↑b
  have q := QF_nn H (q := 3) (by simp) (r := rr x i j) (norm_nonneg _) (b^·)
  --> q : 0 ≤ QF 3 (rr x i j) fun x => b ^ x
  simp [QF, val, H.f14, pq, Fn0 H, sum_range_succ] at q
  --> q : 0 ≤ Fn 0 (mF 0) (rr x i j ^ 2) + 2 * Fn 0 (mF 1) (rr x i j ^ 2) * b + Fn 0 (mF 2) (rr x i j ^ 2) * (b * b)
  rw [g, Real.sq_sqrt (al_pos H (mem_range.2 H.f0.2.2.2.2.1)).le, ← rr]
  --> ⊢ … ≤ -czero * ψ x ^ 2 * Real.exp (-al 2 * rr x i j ^ 2)
  simp only [sum_range_succ, sum_range_zero, zero_add, PT, val, ↓H.f13, pq0, Fn0 H, Fn2 H, VV0 ψ H, VV1 ψ H, VVp, VVs ψ H (a := 1) (by have := H.f6.1; omega), ha, hb, ← Complex.ofReal_mul, Complex.conj_ofReal, Complex.add_re, Complex.ofReal_re]
  linarith [mul_nonneg (sq_nonneg (ψ x)) (mul_nonneg p q)]
lemma rowO (H : FL) (S : Sm ψ) (i x) : (∑ m ∈ range 3, OT ψ (nt 1+3*NL+m) i x).re = (-eone-czero)*ψ x^2 + 1/2*∑ k, fderiv ℝ ψ x (ee i k)^2 := by
  have := UUp ψ 0 i x; rw [add_zero] at this
  --> this : UU ψ nm i x = DD 0 i (fun x => ↑(ψ x)) x
  simp only [sum_range_succ, sum_range_zero, OT, val, ↓H.f13, Fn0 H, UU0 ψ H, UUp, this, DD_real S]
  simp; /-> ⊢ (-eone - czero) * (ψ x * ψ x) + 0.25 * ((fderiv ℝ ψ x) (ee i 0) * (fderiv ℝ ψ x) (ee i 0) + (fderiv ℝ ψ x) (ee i 1) * (fderiv ℝ ψ x) (ee i 1)) + 0.25 * ((fderiv ℝ ψ x) (ee i 0) * (fderiv ℝ ψ x) (ee i 0) + (1 - 2) * (fderiv ℝ ψ x) (ee i 1) * ((1 - 2) * (fderiv ℝ ψ x) (ee i 1))) = (-eone - czero) * ψ x ^ 2 + 2⁻¹ * ((fderiv ℝ ψ x) (ee i 0) ^ 2 + (fderiv ℝ ψ x) (ee i 1) ^ 2) -/ ring
lemma QFp (H : FL) (i j x) : 0 ≤ (∑ t ∈ range (nt 0), PT ψ t i j x).re + 2*ψ x^2*cl' (rr x i j) + 2*teps*ψ x^2*g (√(al 2)/10) (x i-x j) := by
  have q := QF_pen H (q := 0) (by simp) (r := rr x i j) (norm_nonneg _)
  --> q : ∀ (v : ℕ → ℝ), 0 ≤ QF 0 (rr x i j) v + nu 0 (rr x i j) * pen 0 v
  have a := q fun a => (VV ψ a i j x).re; have b := q fun a => (VV ψ a i j x).im
  --> a : 0 ≤ (QF 0 (rr x i j) fun a => (VV ψ a i j x).re) + nu 0 (rr x i j) * pen 0 fun a => (VV ψ a i j x).re
  --> b : 0 ≤ (QF 0 (rr x i j) fun a => (VV ψ a i j x).im) + nu 0 (rr x i j) * pen 0 fun a => (VV ψ a i j x).im
  have u {b} (h : b < nm) (e : bs b = b) (i j) : ‖UR ψ b i j x‖^2 ≤ ybd^2*ψ x^2 := by
    rw [← e, UR, UU_base ψ (H.f8 b h).2.1]; simp [fr_norm, mul_pow]; grw [YY_le H h]; /-> ⊢ ψ x ^ 2 * ybd ^ 2 ≤ ybd ^ 2 * ψ x ^ 2 -/ linarith
  have c : pen 0 (fun a => (VV ψ a i j x).re) + pen 0 (fun a => (VV ψ a i j x).im) ≤ ttot 0*(ybd^2*ψ x^2) := by
    rw [pen, pen, ← sum_add_distrib, ttot, sum_mul]; gcongr 1 with t ht
    --> t : ℕ;  ht : t ∈ range (nt 0)
    --> ⊢ |tlin 0 t| * (VV ψ (tB 0 t) i j x).re ^ 2 + |tlin 0 t| * (VV ψ (tB 0 t) i j x).im ^ 2 ≤ |tlin 0 t| * (ybd ^ 2 * ψ x ^ 2)
    rw [mem_range] at ht
    --> ht : t < nt 0
    rw [← mul_add, sq, sq, ← Complex.normSq_apply, Complex.normSq_eq_norm_sq]
    --> ⊢ |tlin 0 t| * ‖VV ψ (tB 0 t) i j x‖ ^ 2 ≤ |tlin 0 t| * (ybd ^ 2 * ψ x ^ 2)
    rcases H.f18 t ht with h | h | h
    --> h : tlin 0 t = 0
    · simp [h]
    --> h : tB 0 t < nm ∧ bs (tB 0 t) = tB 0 t
    · grw [VVl ψ h.1, u h.1 h.2]
    --> h : nm < tB 0 t ∧ bs (tB 0 t - nm) = tB 0 t - nm
    have := ((H.f2 0 (by simp)).2.2 t ht).2; have := H.f15.2.2.1
    --> this✝ : tB 0 t < dim 0;  this : dim 0 = 2 * nm
    grw [VV, if_neg h.1.not_gt, if_neg h.1.ne', u (by omega) h.2]
  have n := nu_nn H 0 (rr x i j)
  --> n : 0 ≤ nu 0 (rr x i j)
  rw [g, div_pow, Real.sq_sqrt (al_pos H (mem_range.2 H.f0.2.2.2.2.1)).le, ← rr, show (10:ℝ)^2 = 100 by norm_num]
  --> ⊢ 0 ≤ … + 2 * teps * ψ x ^ 2 * Real.exp (-(al 2 / 100) * rr x i j ^ 2)
  simp [QF, VV0 ψ H] at a b
  --> a : 0 ≤ ∑ x_1 ∈ range (nt 0), val 0 x_1 (rr x i j) * ((VV ψ (tA 0 x_1) i j x).re * (VV ψ (tB 0 x_1) i j x).re) + 2 * ψ x ^ 2 * cl' (rr x i j) + …
  --> b : 0 ≤ ∑ x_1 ∈ range (nt 0), val 0 x_1 (rr x i j) * ((VV ψ (tA 0 x_1) i j x).im * (VV ψ (tB 0 x_1) i j x).im) + …
  simp only [PT, Complex.re_sum, Complex.re_ofReal_mul]
  --> ⊢ 0 ≤ ∑ x_1 ∈ range (nt 0), val 0 x_1 (rr x i j) * ((starRingEnd ℂ) (VV ψ (tA 0 x_1) i j x) * VV ψ (tB 0 x_1) i j x).re + 2 * ψ x ^ 2 * cl' (rr x i j) + …
  simp only [Complex.mul_re, Complex.conj_re, Complex.conj_im, neg_mul (Complex.im _), sub_neg_eq_add, mul_add, sum_add_distrib]
  --> ⊢ 0 ≤ ∑ x_1 ∈ range (nt 0), val 0 x_1 (rr x i j) * ((VV ψ (tA 0 x_1) i j x).re * (VV ψ (tB 0 x_1) i j x).re) + ∑ x_1 ∈ range (nt 0), val 0 x_1 (rr x i j) * ((VV ψ (tA 0 x_1) i j x).im * (VV ψ (tB 0 x_1) i j x).im) + 2 * ψ x ^ 2 * cl' (rr x i j) + …
  linear_combination a+b+nu 0 (rr x i j)*c+ψ x^2*nu_le H (rr x i j)
lemma pairs (H : FL) (i j x) : 0 ≤ (∑ t ∈ range NH, PT ψ t i j x).re + (∑ t ∈ range NH, PT ψ t j i x).re + 2*ψ x^2*cl tlo thi ‖x i - x j‖ + 2*teps*ψ x^2*g (√(al 2)/10) (x i-x j) := by
  obtain ⟨-, a, b, h⟩ := H.f15
  --> a : nt 0 = NH + NH;  b : dim 0 = 2 * nm
  --> h : ∀ t < NH, tA 0 (NH + t) = sw (tA 0 t) ∧ tB 0 (NH + t) = sw (tB 0 t) ∧ tN 0 (NH + t) = tN 0 t ∧ tC 0 (NH + t) = tC 0 t ∧ tF 0 (NH + t) = tF 0 t ∧ tG 0 (NH + t) = tG 0 t
  refine (QFp ψ H i j x).trans_eq ?_
  --> ⊢ (∑ t ∈ range (nt 0), PT ψ t i j x).re + 2 * ψ x ^ 2 * cl' (rr x i j) + … = (∑ t ∈ range NH, PT ψ t i j x).re + (∑ t ∈ range NH, PT ψ t j i x).re + 2 * ψ x ^ 2 * cl tlo thi ‖x i - x j‖ + 2 * teps * ψ x ^ 2 * g (√(al 2) / 10) (x i - x j)
  rw [a, sum_range_add, Complex.add_re]; congr 3
  --> ⊢ (∑ x_1 ∈ range NH, PT ψ (NH + x_1) i j x).re = (∑ t ∈ range NH, PT ψ t j i x).re
  · congr 1; refine sum_congr rfl fun t ht => ?_
    --> t : ℕ;  ht : t ∈ range NH  ⊢ PT ψ (NH + t) i j x = PT ψ t j i x
    rw [mem_range] at ht
    --> ht : t < NH
    have := (H.f2 0 (by simp)).2.2 t (by omega); rw [b] at this
    --> this : tA 0 t < 2 * nm ∧ tB 0 t < 2 * nm
    simp only [PT, val, h t ht, VVs ψ H this.1, VVs ψ H this.2, rr_comm x i j]
lemma sum_blocks (f : ℕ → ℂ) (o a n) : ∑ t ∈ range (a*n), f (o+t) = ∑ k ∈ range n, ∑ m ∈ range a, f (o+a*k+m) := by
  induction n with
  --> ⊢ ∑ t ∈ range (a * 0), f (o + t) = ∑ k ∈ range 0, ∑ m ∈ range a, f (o + a * k + m)
  | zero => simp
  --> ih : ∑ t ∈ range (a * n), f (o + t) = ∑ k ∈ range n, ∑ m ∈ range a, f (o + a * k + m)
  --> ⊢ ∑ t ∈ range (a * (n + 1)), f (o + t) = ∑ k ∈ range (n + 1), ∑ m ∈ range a, f (o + a * k + m)
  | succ n ih => simp only [mul_add_one, sum_range_succ, sum_range_add _ (a*n), ih, add_assoc]
def ST (i j x) := ∑ k ∈ range NW, ∑ m ∈ range 6, PT ψ (nt 1+5*NL+6*k+m) i j x + ∑ k ∈ range NV, ∑ m ∈ range 4, PT ψ (nt 1+5*NL+6*NW+4*k+m) i j x
lemma pointwise (H : FL) (S : Sm ψ) (x) : N*eone*ψ x^2 ≤ 1/2*kd ψ x + (off (fun i j => cl tlo thi ‖x i - x j‖) - (czero-100*teps)*SS (√(al 2)) x)*ψ x^2 + (∑ i, ∑ j ∈ univ.erase i, ST ψ i j x).re := by
  have a := sum_nonneg (s := univ) fun i _ => sum_nonneg (s := univ.erase i) fun j _ => pairs ψ H i j x
  --> a : 0 ≤ ∑ i, ∑ i_1 ∈ univ.erase i, ((∑ t ∈ range NH, PT ψ t i i_1 x).re + (∑ t ∈ range NH, PT ψ t i_1 i x).re + 2 * ψ x ^ 2 * cl tlo thi ‖x i - x i_1‖ + 2 * teps * ψ x ^ 2 * g (√(al 2) / 10) (x i - x i_1))
  have a2 := off_comm fun i j => (∑ t ∈ range NH, PT ψ t i j x).re
  --> a2 : (off fun i j => (∑ t ∈ range NH, PT ψ t i j x).re) = off fun i j => (∑ t ∈ range NH, PT ψ t j i x).re
  have b : 0 ≤ ∑ i, (∑ t ∈ range (nt 4), OT ψ t i x).re := sum_nonneg fun i _ => by
    --> i : Fin N;  x✝ : i ∈ univ  ⊢ 0 ≤ (∑ t ∈ range (nt 4), OT ψ t i x).re
    simpa [OT] using QFc (QF4 H) (UU ψ · i x)
  have c := sumK ψ H x
  --> c : (∑ i, (∑ j ∈ univ.erase i, ∑ k ∈ range (nt 1), PT ψ k i j x + ∑ k ∈ range (nt 1), OT ψ k i x)).re ≤ 0
  have d : (∑ i, (∑ j ∈ univ.erase i, ∑ t ∈ range (5*NL), PT ψ (nt 1+t) i j x + ∑ t ∈ range (3*NL), OT ψ (nt 1+t) i x)).re = 0 := by
    rw [sum_eq_zero]; /-> ⊢ Complex.re 0 = 0 -/ rfl
    --> ⊢ ∀ x_1 ∈ univ, ∑ j ∈ univ.erase x_1, ∑ t ∈ range (5 * NL), PT ψ (nt 1 + t) x_1 j x + ∑ t ∈ range (3 * NL), OT ψ (nt 1 + t) x_1 x = 0
    intro i _
    --> i : Fin N;  a✝ : i ∈ univ
    --> ⊢ ∑ j ∈ univ.erase i, ∑ t ∈ range (5 * NL), PT ψ (nt 1 + t) i j x + ∑ t ∈ range (3 * NL), OT ψ (nt 1 + t) i x = 0
    simp only [fun j => sum_blocks (PT ψ · i j x), sum_blocks (OT ψ · i x)]
    --> ⊢ ∑ x_1 ∈ univ.erase i, ∑ k ∈ range NL, ∑ m ∈ range 5, PT ψ (nt 1 + 5 * k + m) i x_1 x + ∑ k ∈ range NL, ∑ m ∈ range 3, OT ψ (nt 1 + 3 * k + m) i x = 0
    rw [sum_comm, ← sum_add_distrib]; /-> ⊢ ∑ x_1 ∈ range NL, (∑ x_2 ∈ univ.erase i, ∑ m ∈ range 5, PT ψ (nt 1 + 5 * x_1 + m) i x_2 x + ∑ m ∈ range 3, OT ψ (nt 1 + 3 * x_1 + m) i x) = 0 -/ exact sum_eq_zero fun k hk => rowL ψ H (mem_range.1 hk) i x
  have e := sum_le_sum (s := univ) fun i _ => sum_le_sum (s := univ.erase i) fun j _ => rowM ψ H i j x
  --> e : ∑ i, ∑ i_1 ∈ univ.erase i, (∑ m ∈ range 9, PT ψ (nt 1 + 5 * NL + 6 * NW + 4 * NV + m) i i_1 x).re ≤ ∑ i, ∑ i_1 ∈ univ.erase i, -czero * ψ x ^ 2 * g (√(al 2)) (x i - x i_1)
  simp only [ST, ← fun i j => sum_blocks (PT ψ · i j x)]
  --> ⊢ ↑N * eone * ψ x ^ 2 ≤ … + (∑ x_1, ∑ j ∈ univ.erase x_1, (∑ t ∈ range (6 * NW), PT ψ (nt 1 + 5 * NL + t) x_1 j x + ∑ t ∈ range (4 * NV), PT ψ (nt 1 + 5 * NL + 6 * NW + t) x_1 j x)).re
  rw [H.f15.1] at b
  --> b : 0 ≤ ∑ i, (∑ t ∈ range (nt 1 + 3 * NL + 3), OT ψ t i x).re
  simp only [sum_range_add _ (nt 1+3*NL), sum_range_add _ (nt 1), Complex.add_re, rowO ψ H S] at b
  --> b : 0 ≤ ∑ x_1, ((∑ t ∈ range (nt 1), OT ψ t x_1 x).re + (∑ x_2 ∈ range (3 * NL), OT ψ (nt 1 + x_2) x_1 x).re + ((-eone - czero) * ψ x ^ 2 + 1 / 2 * ∑ k, (fderiv ℝ ψ x) (ee x_1 k) ^ 2))
  simp only [NH, sum_range_add _ (nt 1+5*NL+6*NW+4*NV), sum_range_add _ (nt 1+5*NL+6*NW), sum_range_add _ (nt 1+5*NL), sum_range_add _ (nt 1)] at a a2
  have a0 := Real.sqrt_pos.2 (al_pos H (mem_range.2 H.f0.2.2.2.2.1))
  --> a0 : 0 < √(al 2)
  have e0 := H.f17.2.1
  --> e0 : 0 < teps
  have f : teps*ψ x^2*So (√(al 2)/10) x ≤ teps*ψ x^2*(100*SS (√(al 2)) x) := by
    gcongr; rw [So_eq]; refine (sub_le_self _ N.cast_nonneg).trans (le_of_mul_le_mul_left ?_ (pow_pos a0 2))
    --> ⊢ √(al 2) ^ 2 * SS (√(al 2) / 10) x ≤ √(al 2) ^ 2 * (100 * SS (√(al 2)) x)
    linarith [SS_mono x (s := √(al 2)/10) (t := √(al 2)) (by positivity) (by linarith)]
  rw [show SS (√(al 2)) x = So (√(al 2)) x + N by rw [So_eq]; ring] at f ⊢
  --> f : teps * ψ x ^ 2 * So (√(al 2) / 10) x ≤ teps * ψ x ^ 2 * (100 * (So (√(al 2)) x + ↑N))
  --> ⊢ ↑N * eone * ψ x ^ 2 ≤ 1 / 2 * kd ψ x + (… - (czero - 100 * teps) * (So (√(al 2)) x + ↑N)) * ψ x ^ 2 + …
  simp only [So, off, kd, Complex.add_re, Complex.re_sum, sum_add_distrib, ← mul_sum, sum_const, card_univ, Fintype.card_fin, nsmul_eq_mul] at a a2 b c d e f ⊢
  --> b : 0 ≤ ∑ x_1, ∑ i ∈ range (nt 1), (OT ψ i x_1 x).re + ∑ x_1, ∑ i ∈ range (3 * NL), (OT ψ (nt 1 + i) x_1 x).re + ((-eone - czero) * (↑N * ψ x ^ 2) + 1 / 2 * ∑ i, ∑ k, (fderiv ℝ ψ x) (ee i k) ^ 2)
  --> c : ∑ x_1, ∑ x_2 ∈ univ.erase x_1, ∑ i ∈ range (nt 1), (PT ψ i x_1 x_2 x).re + ∑ x_1, ∑ i ∈ range (nt 1), (OT ψ i x_1 x).re ≤ 0
  --> d : ∑ x_1, ∑ x_2 ∈ univ.erase x_1, ∑ i ∈ range (5 * NL), (PT ψ (nt 1 + i) x_1 x_2 x).re + ∑ x_1, ∑ i ∈ range (3 * NL), (OT ψ (nt 1 + i) x_1 x).re = 0
  --> e : ∑ x_1, ∑ x_2 ∈ univ.erase x_1, ∑ i ∈ range 9, (PT ψ (nt 1 + 5 * NL + 6 * NW + 4 * NV + i) x_1 x_2 x).re ≤ -czero * ψ x ^ 2 * ∑ i, ∑ i_1 ∈ univ.erase i, g (√(al 2)) (x i - x i_1)
  --> f : teps * ψ x ^ 2 * ∑ x_1, ∑ x_2 ∈ univ.erase x_1, g (√(al 2) / 10) (x x_1 - x x_2) ≤ teps * ψ x ^ 2 * (100 * (∑ x_1, ∑ x_2 ∈ univ.erase x_1, g (√(al 2)) (x x_1 - x x_2) + ↑N))
  --> ⊢ (long)
  linarith
theorem lower (H : FL) {E η τ : ℝ} (hη : η < 1) (hτ : 0 < τ) (h : E ≤ lowerE η τ) : Claim E := by
  have t0 := H.f0.1; have c0 := H.f16.1
  --> t0 : 0 < tlo;  c0 : 0 ≤ czero - 100 * teps
  have a0 := al_pos H (mem_range.2 H.f0.2.2.2.2.1)
  --> a0 : 0 < al 2
  filter_upwards [long (s := 1/(1/tlo+(czero-100*teps)*√Real.pi/τ/al 2)) (by positivity) ((one_div_le (by positivity) t0).2 (le_add_of_nonneg_right (by positivity))) H.f0.2.1 H.f16.2 hτ hη] with n hn ψ ⟨S, K, _, o⟩
  --> n : ℕ
  --> hn : ∀ (x : Conf (n ^ 2)), Function.Injective x → (off fun i j => cl tlo thi ‖x i - x j‖) + ↑n ^ 2 * ((-tlo - (2 - η) * bb / tlo + τ * (1 / (1 / (1 / tlo + (czero - 100 * teps) * √Real.pi / τ / al 2)) - 1 / tlo) * η * bb / (1 + τ)) / √Real.pi) - τ * (1 / (1 / (1 / tlo + (czero - 100 * teps) * √Real.pi / τ / al 2)) - 1 / tlo) * √(al 2) ^ 2 / √Real.pi * SS (√(al 2)) x ≤ coulomb n x
  --> ψ : (Fin (n ^ 2) → Space) → ℝ;  S : ContDiff ℝ (↑⊤) ψ;  K : HasCompactSupport ψ
  --> left✝ : ∀ (i j : Fin (n ^ 2)), i ≠ j → (↑i < n ^ 2 / 2 ↔ ↑j < n ^ 2 / 2) → ∀ (x : Fin (n ^ 2) → Space), ψ (x ∘ ⇑(Equiv.swap i j)) = -ψ x
  --> o : ∫ (x : Fin (n ^ 2) → Space), ψ x ^ 2 = 1  ⊢ ↑n ^ 2 * E ≤ energy (coulomb n) ψ
  have z : Null fun x => ∑ i, ∑ j ∈ univ.erase i, ST ψ i j x := .sum fun i _ => .sum fun j hj => .add (.sum fun k hk => rowW ψ H S K (mem_range.1 hk) (ne_of_mem_erase hj)) (.sum fun k hk => rowV ψ H S K (mem_range.1 hk) (ne_of_mem_erase hj))
  have i1 := (kd_int S K).const_mul (1/2); have i2 := coulomb_int n S.continuous K
  --> i1 : Integrable (fun x => 1 / 2 * kd ψ x) volume
  --> i2 : Integrable (fun x => coulomb n x * ψ x ^ 2) volume
  have := integral_mono_ae ((sq_int S.continuous K).const_mul (n^2*lowerE η τ)) ((i1.fun_add i2).fun_add z.1.re) (by
    --> ⊢ (fun x => ↑n ^ 2 * lowerE η τ * ψ x ^ 2) ≤ᵐ[volume] fun i => 1 / 2 * kd ψ i + coulomb n i * ψ i ^ 2 + RCLike.re (∑ i_1, ∑ j ∈ univ.erase i_1, ST ψ i_1 j i)
    filter_upwards [ae_inj _] with x hx
    --> x : Conf (n ^ 2);  hx : Function.Injective x
    --> ⊢ ↑n ^ 2 * lowerE η τ * ψ x ^ 2 ≤ 1 / 2 * kd ψ x + coulomb n x * ψ x ^ 2 + RCLike.re (∑ i, ∑ j ∈ univ.erase i, ST ψ i j x)
    have a := hn x hx
    --> a : (off fun i j => cl tlo thi ‖x i - x j‖) + ↑n ^ 2 * ((-tlo - (2 - η) * bb / tlo + τ * (1 / (1 / (1 / tlo + (czero - 100 * teps) * √Real.pi / τ / al 2)) - 1 / tlo) * η * bb / (1 + τ)) / √Real.pi) - τ * (1 / (1 / (1 / tlo + (czero - 100 * teps) * √Real.pi / τ / al 2)) - 1 / tlo) * √(al 2) ^ 2 / √Real.pi * SS (√(al 2)) x ≤ coulomb n x
    rw [one_div_one_div, Real.sq_sqrt a0.le] at a
    --> a : … + ↑n ^ 2 * ((-tlo - (2 - η) * bb / tlo + τ * (1 / tlo + … - 1 / tlo) * η * bb / (1 + τ)) / √Real.pi) - τ * (1 / tlo + … - 1 / tlo) * al 2 / √Real.pi * SS (√(al 2)) x ≤ coulomb n x
    linear_combination (norm := skip) pointwise ψ H S x + ψ x^2*a
    apply le_of_eq; simp only [lowerE, ← bb.eq_1, RCLike.re_to_complex, Nat.cast_pow]; field_simp; ring)
  --> this : ∫ (x : Conf (n ^ 2)), ↑n ^ 2 * lowerE η τ * ψ x ^ 2 ≤ ∫ (x : Conf (n ^ 2)), 1 / 2 * kd ψ x + coulomb n x * ψ x ^ 2 + RCLike.re (∑ i, ∑ j ∈ univ.erase i, ST ψ i j x)
  rw [integral_add (i1.fun_add i2) z.1.re, integral_add i1 i2, integral_re z.1, z.2, integral_const_mul, integral_const_mul, o, map_zero, add_zero, mul_one] at this
  --> this : ↑n ^ 2 * lowerE η τ ≤ (1 / 2 * ∫ (a : Conf (n ^ 2)), kd ψ a) + ∫ (a : Conf (n ^ 2)), coulomb n a * ψ a ^ 2
  grw [h]; /-> ⊢ ↑n ^ 2 * lowerE η τ ≤ energy (coulomb n) ψ -/ exact this
end WC
end

/-! ## Gaussian states -/
noncomputable section
namespace WC
open MeasureTheory ProbabilityTheory Real Finset
open scoped RealInnerProductSpace ENNReal NNReal
variable {N : ℕ}
def dm {X} [MeasureSpace X] (f : X → ℝ) : Measure X := volume.withDensity fun x => .ofReal (f x^2)
lemma dm_int {X} [MeasureSpace X] {f : X → ℝ} (h : Measurable f) (g : X → ℝ) : ∫ x, g x ∂dm f = ∫ x, f x^2 * g x := by
  rw [dm, integral_withDensity_eq_integral_toReal_smul (by fun_prop) (ae_of_all _ fun _ => ENNReal.ofReal_lt_top)]
  --> ⊢ ∫ (x : X), (ENNReal.ofReal (f x ^ 2)).toReal • g x = ∫ (x : X), f x ^ 2 * g x
  simp only [ENNReal.toReal_ofReal (sq_nonneg _), smul_eq_mul]
lemma dm_able {X} [MeasureSpace X] {f g : X → ℝ} (h : Measurable f) (k : Integrable g (dm f)) : Integrable fun x => f x^2 * g x := by
  rw [dm, integrable_withDensity_iff_integrable_smul' (by fun_prop) (ae_of_all _ fun _ => ENNReal.ofReal_lt_top)] at k
  --> k : Integrable (fun x => (ENNReal.ofReal (f x ^ 2)).toReal • g x) ℙ
  simpa only [ENNReal.toReal_ofReal (sq_nonneg _), smul_eq_mul] using k
lemma dm_prob {X} [MeasureSpace X] {f : X → ℝ} (h : Measurable f) (k : ∫ x, f x^2 = 1) : IsProbabilityMeasure (dm f) :=
  isProbabilityMeasure_iff_real.2 (by simpa [k] using dm_int h fun _ => 1)
abbrev Ix (N : ℕ) := Fin N × Fin 2
def co (a : Ix N) : Conf N →L[ℝ] ℝ := (EuclideanSpace.proj a.2 : Space →L[ℝ] ℝ) ∘L .proj a.1
def lf (c : Ix N → ℝ) : Conf N →L[ℝ] ℝ := ∑ a, c a • co a
lemma lf_eq (c) (u : Conf N) : lf c u = c ⬝ᵥ (co · u) := by simp [lf, dotProduct]
lemma co_ee (i : Fin N) (k) : (co · (ee i k)) = Pi.single (i,k) 1 := by
  ext ⟨j,l⟩; /-> j : Fin N;  l : Fin 2  ⊢ (co (j, l)) (ee i k) = Pi.single (i, k) 1 (j, l) -/ by_cases h : j = i <;> simp [co, ee, h, Pi.single_apply]
lemma lf_ee (c) (i : Fin N) (k) : lf c (ee i k) = c (i,k) := by rw [lf_eq, co_ee]; /-> ⊢ c ⬝ᵥ Pi.single (i, k) 1 = c (i, k) -/ simp
lemma sp_prod (f : Fin 2 → ℝ → ℝ) : ∫ x : Space, ∏ k, f k (x k) = ∏ k, ∫ y, f k y := by
  rw [← (PiLp.volume_preserving_toLp (Fin 2)).integral_comp (MeasurableEquiv.toLp 2 _).measurableEmbedding]
  --> ⊢ ∫ (x : Fin 2 → ℝ), ∏ k, f k ((WithLp.toLp 2 x).ofLp k) ∂ℙ = ∏ k, ∫ (y : ℝ), f k y
  exact integral_fintype_prod_volume_eq_prod f
lemma co_prod (f : Ix N → ℝ → ℝ) : ∫ u, ∏ a, f a (co a u) = ∏ a, ∫ y, f a y := by
  simp only [Fintype.prod_prod_type, ← sp_prod]
  --> ⊢ ∫ (u : Conf N), ∏ x, ∏ y, f (x, y) ((co (x, y)) u) = ∏ x, ∫ (x_1 : Space), ∏ x_2, f (x, x_2) (x_1.ofLp x_2)
  exact integral_fintype_prod_volume_eq_prod fun i (x : Space) => ∏ k, f (i,k) (x k)
lemma co_able (f : Ix N → ℝ → ℝ) (h : ∀ a, Integrable (f a)) : Integrable fun u => ∏ a, f a (co a u) := by
  simp only [Fintype.prod_prod_type]
  --> ⊢ Integrable (fun u => ∏ x, ∏ y, f (x, y) ((co (x, y)) u)) ℙ
  refine Integrable.fintype_prod (f := fun i (x : Space) => ∏ k, f (i,k) (x k)) fun i => ?_
  --> i : Fin N  ⊢ Integrable (fun x => ∏ k, f (i, k) (x.ofLp k)) ℙ
  exact (PiLp.volume_preserving_ofLp (Fin 2)).integrable_comp_of_integrable (Integrable.fintype_prod fun k => h (i,k))
def Law (C : Matrix (Ix N) (Ix N) ℝ) (μ : Measure (Conf N)) := ∀ c, ∃ v : ℝ≥0, v = c ⬝ᵥ C.mulVec c ∧ μ.map (lf c) = gaussianReal 0 v
def IL {X} [MeasurableSpace X] (μ : Measure X) (f : X → ℝ) (c : ℝ) := Integrable f μ ∧ ∫ x, f x ∂μ ≤ c
section
variable {X : Type} [MeasurableSpace X] {μ : Measure X} {f h : X → ℝ} {a b : ℝ}
lemma IL.add (p : IL μ f a) (q : IL μ h b) : IL μ (fun x => f x + h x) (a+b) := ⟨p.1.add q.1, by rw [integral_add p.1 q.1]; exact add_le_add p.2 q.2⟩
lemma IL.mul (p : IL μ f a) (b : ℝ) (hb : 0 ≤ b := by positivity) : IL μ (fun x => b * f x) (b*a) := ⟨p.1.const_mul b, by grw [integral_const_mul, p.2]⟩
lemma IL.eq (p : IL μ f a) (e : ∀ x, f x = h x) (l : a ≤ b) : IL μ h b := funext e ▸ ⟨p.1, p.2.trans l⟩
lemma IL.sum {ι} {f : ι → X → ℝ} {c : ι → ℝ} (S : Finset ι) (p : ∀ i, IL μ (f i) (c i)) : IL μ (fun x => ∑ i ∈ S, f i x) (∑ i ∈ S, c i) :=
  ⟨integrable_finset_sum _ fun i _ => (p i).1, (integral_finset_sum _ fun i _ => (p i).1).trans_le (sum_le_sum fun i _ => (p i).2)⟩
lemma IL.mono (p : IL μ f a) (m : Measurable h) (n : ∀ x, 0 ≤ h x) (e : ∀ x, h x ≤ f x) : IL μ h a := by
  have := p.1.mono' m.aestronglyMeasurable (ae_of_all _ fun x => (norm_of_nonneg (n x)).trans_le (e x))
  --> this : Integrable h μ
  exact ⟨this, (integral_mono this p.1 e).trans p.2⟩
lemma IL.map {k : ℝ → ℝ} {ν} (p : IL ν k a) (m : Measurable f) (e : μ.map f = ν) : IL μ (fun x => k (f x)) a := by
  subst e; /-> p : IL (Measure.map f μ) k a -/ exact ⟨p.1.comp_measurable m, (integral_map m.aemeasurable p.1.1).symm.trans_le p.2⟩
lemma IL.lin (p : IL μ f a) (n : ∀ x, 0 ≤ f x) : ∫⁻ x, .ofReal (f x) ∂μ ≤ .ofReal a := by
  grw [← ofReal_integral_eq_lintegral_ofReal p.1 (ae_of_all _ n), p.2]
end
lemma IL.dm {ψ f : Conf N → ℝ} {a} (p : IL (dm ψ) f a) (m : Measurable ψ) : IL volume (fun x => ψ x^2*f x) a := ⟨dm_able m p.1, dm_int m f ▸ p.2⟩
open Matrix in
lemma gauss {C : Matrix (Ix N) (Ix N) ℝ} (hC : C.PosDef) {κ : Ix N → ℝ} (hκ : ∀ e v, 2 * v e - v ⬝ᵥ C *ᵥ v ≤ κ e) :
    ∃ ψ : Conf N → ℝ, Sm ψ ∧ (∀ u, ψ (-u) = ψ u) ∧ ∫ u, ψ u^2 = 1 ∧ Law C (dm ψ) ∧ IL volume (kd ψ) (1/4*∑ e, κ e) := by
  have un := hC.det_pos.ne'.isUnit
  --> un : IsUnit C.det
  have i1 (v) : C *ᵥ C⁻¹ *ᵥ v = v := by rw [mulVec_mulVec, mul_nonsing_inv _ un, one_mulVec]
  have i2 (v) : C⁻¹ *ᵥ C *ᵥ v = v := by rw [mulVec_mulVec, nonsing_inv_mul _ un, one_mulVec]
  have hP := hC.inv
  --> hP : C⁻¹.PosDef
  generalize C⁻¹ = P at *
  --> P : Matrix (Ix N) (Ix N) ℝ;  i1 : ∀ (v : Ix N → ℝ), C *ᵥ P *ᵥ v = v
  --> i2 : ∀ (v : Ix N → ℝ), P *ᵥ C *ᵥ v = v;  hP : P.PosDef
  have sy (v w) : v ⬝ᵥ P *ᵥ w = w ⬝ᵥ P *ᵥ v := by
    rw [dotProduct_mulVec, ← mulVec_transpose, dotProduct_comm, show Pᵀ = P from hP.1]
  have sh (u c) : (u - C *ᵥ c) ⬝ᵥ P *ᵥ (u - C *ᵥ c) = u ⬝ᵥ P *ᵥ u - 2*(c ⬝ᵥ u) + c ⬝ᵥ C *ᵥ c := by
    rw [sub_dotProduct, sy u, sy (C *ᵥ c), i2, dotProduct_comm _ c, sub_dotProduct, dotProduct_sub, sy (C *ᵥ c), i2, dotProduct_comm u c]; /-> ⊢ u ⬝ᵥ P *ᵥ u - c ⬝ᵥ u - (c ⬝ᵥ u - c ⬝ᵥ C *ᵥ c) = u ⬝ᵥ P *ᵥ u - 2 * c ⬝ᵥ u + c ⬝ᵥ C *ᵥ c -/ ring
  let Q (u : Conf N) := (co · u) ⬝ᵥ P *ᵥ (co · u)
  have sQ : ContDiff ℝ (⊤:ℕ∞) Q := by simp only [Q, dotProduct, mulVec]; /-> ⊢ ContDiff ℝ ↑⊤ fun u => ∑ x, (co x) u * ∑ x_1, P x x_1 * (co x_1) u -/ fun_prop
  have Q0 (v) : 0 ≤ v ⬝ᵥ P *ᵥ v := hP.posSemidef.dotProduct_mulVec_nonneg v
  have I : Integrable fun u => rexp (-1/2*Q u) := by
    have := sQ.continuous
    --> this : Continuous Q
    have d (a) : 0 < C a a := hC.diag_pos
    refine (co_able (fun a y => rexp (-(1/(4*(N+1)*C a a))*y^2)) fun a => integrable_exp_neg_mul_sq (by have := d a; positivity)).mono' (by fun_prop) (ae_of_all _ fun u => ?_)
    --> u : Conf N  ⊢ ‖rexp (-1 / 2 * Q u)‖ ≤ ∏ a, rexp (-(1 / (4 * (↑N + 1) * C a a)) * (co a) u ^ 2)
    rw [norm_eq_abs, abs_exp, ← exp_sum, exp_le_exp]
    --> ⊢ -1 / 2 * Q u ≤ ∑ x, -(1 / (4 * (↑N + 1) * C x x)) * (co x) u ^ 2
    refine le_trans ?_ (card_nsmul_le_sum _ _ (-Q u/(4*(N+1))) fun a _ => ?_)
    --> ⊢ -1 / 2 * Q u ≤ #univ • (-Q u / (4 * (↑N + 1)))
    · have : 0 ≤ Q u := Q0 _
      simp; field_simp; /-> ⊢ -(Q u * 4 * (↑N + 1)) ≤ -(2 ^ 2 * Q u * ↑N) -/ linarith
    --> a : Ix N;  x✝ : a ∈ univ  ⊢ -Q u / (4 * (↑N + 1)) ≤ -(1 / (4 * (↑N + 1) * C a a)) * (co a) u ^ 2
    · have := (Q0 _).trans_eq (sh (co · u) (Pi.single a (co a u/C a a)))
      --> this : 0 ≤ (((fun x => (co x) u) ⬝ᵥ P *ᵥ fun x => (co x) u) - 2 * Pi.single a ((co a) u / C a a) ⬝ᵥ fun x => (co x) u) + Pi.single a ((co a) u / C a a) ⬝ᵥ C *ᵥ Pi.single a ((co a) u / C a a)
      have d := d a
      --> d : 0 < C a a
      simp at this; simp only [Q]; field_simp at this ⊢; /-> this : 0 * C a a ≤ ((fun x => (co x) u) ⬝ᵥ P *ᵥ fun x => (co x) u) * C a a - 2 * (co a) u ^ 2 + (co a) u ^ 2  ⊢ -(((fun x => (co x) u) ⬝ᵥ P *ᵥ fun x => (co x) u) * C a a) ≤ -(co a) u ^ 2 -/ linarith
  have Z := integral_exp_pos I
  --> Z : 0 < ∫ (x : Conf N), rexp (-1 / 2 * Q x)
  generalize hz : ∫ u, rexp (-1/2*Q u) = z at Z
  --> z : ℝ;  hz : ∫ (u : Conf N), rexp (-1 / 2 * Q u) = z;  Z : 0 < z
  let ψ (u) := (√z)⁻¹ * rexp (-1/4*Q u)
  have S : Sm ψ := contDiff_const.mul (contDiff_const.mul sQ).exp
  have m := S.continuous.measurable
  --> m : Measurable ψ
  have e (u) : ψ u^2 = z⁻¹*rexp (-1/2*Q u) := by simp only [ψ, mul_pow, inv_pow, sq_sqrt Z.le, ← exp_nat_mul]; /-> ⊢ z⁻¹ * rexp (↑2 * (-1 / 4 * Q u)) = z⁻¹ * rexp (-1 / 2 * Q u) -/ ring_nf
  have o : ∫ u, ψ u^2 = 1 := by simp only [e, integral_const_mul, hz]; /-> ⊢ z⁻¹ * z = 1 -/ field_simp
  have := dm_prob m o
  --> this : IsProbabilityMeasure (dm ψ)
  have L : Law C (dm ψ) := fun c => by
    --> c : Ix N → ℝ  ⊢ ∃ v, ↑v = c ⬝ᵥ C *ᵥ c ∧ Measure.map (⇑(lf c)) (dm ψ) = gaussianReal 0 v
    obtain ⟨v, hv⟩ : ∃ v : ℝ≥0, v = c ⬝ᵥ C *ᵥ c := ⟨⟨_, hC.posSemidef.dotProduct_mulVec_nonneg c⟩, rfl⟩
    refine ⟨v, hv, ?_⟩
    --> ⊢ Measure.map (⇑(lf c)) (dm ψ) = gaussianReal 0 v
    have k : mgf id (gaussianReal 0 v) = mgf (lf c) (dm ψ) := by
      ext t
      --> t : ℝ  ⊢ mgf id (gaussianReal 0 v) t = mgf (⇑(lf c)) (dm ψ) t
      let w : Conf N := fun i => WithLp.toLp 2 fun k => (C *ᵥ (t • c)) (i,k)
      have this (u) : ψ u^2 * rexp (t*lf c u) = ψ (u-w)^2 * rexp (0*t+v*t^2/2) := by
        have : Q (u-w) = _ := sh (co · u) (t • c)
        --> this : Q (u - w) = (((fun x => (co x) u) ⬝ᵥ P *ᵥ fun x => (co x) u) - 2 * t • c ⬝ᵥ fun x => (co x) u) + t • c ⬝ᵥ C *ᵥ t • c
        rw [e, e, this, mul_assoc, mul_assoc, ← exp_add, ← exp_add]; congr 2
        --> ⊢ -1 / 2 * Q u + t * (lf c) u = -1 / 2 * ((((fun x => (co x) u) ⬝ᵥ P *ᵥ fun x => (co x) u) - 2 * t • c ⬝ᵥ fun x => (co x) u) + t • c ⬝ᵥ C *ᵥ t • c) + (0 * t + ↑v * t ^ 2 / 2)
        simp [Q, lf_eq, hv, mulVec_smul]; /-> ⊢ ((-1 / 2 * (fun x => (co x) u) ⬝ᵥ P *ᵥ fun x => (co x) u) + t * c ⬝ᵥ fun x => (co x) u) = -1 / 2 * (… - 2 * (t * c ⬝ᵥ fun x => (co x) u) + t * (t * c ⬝ᵥ C *ᵥ c)) + c ⬝ᵥ C *ᵥ c * t ^ 2 / 2 -/ ring
      rw [mgf_id_gaussianReal, mgf, dm_int m]; simp only [this, integral_mul_const]
      --> ⊢ rexp (0 * t + ↑v * t ^ 2 / 2) = (∫ (a : Conf N), ψ (a - w) ^ 2) * rexp (0 * t + ↑v * t ^ 2 / 2)
      rw [integral_sub_right_eq_self (ψ ·^2), o, one_mul]
    refine (Measure.ext_of_complexMGF_eq (by fun_prop) aemeasurable_id (funext fun z => (eqOn_complexMGF_of_mgf k ?_).symm)).trans Measure.map_id
    --> hz : ∫ (u : Conf N), rexp (-1 / 2 * Q u) = z✝;  Z : 0 < z✝
    --> e : ∀ (u : Conf N), ψ u ^ 2 = z✝⁻¹ * rexp (-1 / 2 * Q u);  z : ℂ
    --> ⊢ z ∈ {z | z.re ∈ interior (integrableExpSet id (gaussianReal 0 v))}
    simp
  refine ⟨ψ, S, fun u => by simp [ψ, Q, dotProduct, mulVec], o, L, ?_⟩
  --> ⊢ IL ℙ (kd ψ) (1 / 4 * ∑ e, κ e)
  have V (e) : IL (dm ψ) (fun u => lf (P *ᵥ Pi.single e 1) u^2) (κ e) := by
    obtain ⟨v, a, b⟩ := L (P *ᵥ Pi.single e 1)
    --> v : ℝ≥0;  a : ↑v = P *ᵥ Pi.single e 1 ⬝ᵥ C *ᵥ P *ᵥ Pi.single e 1
    --> b : Measure.map (⇑(lf (P *ᵥ Pi.single e 1))) (dm ψ) = gaussianReal 0 v
    refine IL.map (k := (·^2)) ⟨(memLp_id_gaussianReal 2).integrable_sq, ?_⟩ (by fun_prop) b
    --> ⊢ ∫ (x : ℝ), (fun x => x ^ 2) x ∂gaussianReal 0 v ≤ κ e
    have h := hκ e (P *ᵥ Pi.single e 1)
    --> h : 2 * (P *ᵥ Pi.single e 1) e - P *ᵥ Pi.single e 1 ⬝ᵥ C *ᵥ P *ᵥ Pi.single e 1 ≤ κ e
    rw [i1, dotProduct_single] at a h
    --> a : ↑v = (P *ᵥ Pi.single e 1) e * 1
    --> h : 2 * (P *ᵥ Pi.single e 1) e - (P *ᵥ Pi.single e 1) e * 1 ≤ κ e
    have := variance_fun_id_gaussianReal (μ := 0) (v := v)
    --> this : Var[fun x => x; gaussianReal 0 v] = ↑v
    rw [variance_of_integral_eq_zero (by fun_prop) (by simp)] at this; /-> this : ∫ (ω : ℝ), ω ^ 2 ∂gaussianReal 0 v = ↑v -/ linarith
  refine (((IL.sum univ V).mul (1/4)).dm m).eq (fun u => ?_) le_rfl
  --> u : Conf N  ⊢ ψ u ^ 2 * (1 / 4 * ∑ i, (lf (P *ᵥ Pi.single i 1)) u ^ 2) = kd ψ u
  simp only [kd, Fintype.sum_prod_type, mul_sum]; congr! 2 with i _ k
  --> i : Fin N;  a✝¹ : i ∈ univ;  k : Fin 2;  a✝ : k ∈ univ
  --> ⊢ ψ u ^ 2 * (1 / 4 * (lf (P *ᵥ Pi.single (i, k) 1)) u ^ 2) = (fderiv ℝ ψ u) (ee i k) ^ 2
  have dQ (w) : fderiv ℝ Q u w = (co · u) ⬝ᵥ P *ᵥ (co · w) + (co · w) ⬝ᵥ P *ᵥ (co · u) := by
    have := HasFDerivAt.fun_sum (u := univ) (x := u) fun a _ => (co a).hasFDerivAt.fun_mul (HasFDerivAt.fun_sum (u := univ) fun b _ => (co b).hasFDerivAt.const_mul (P a b))
    --> this : HasFDerivAt (fun y => ∑ i, (co i) y * ∑ i_1, P i i_1 * (co i_1) y) (∑ i, ((co i) u • ∑ i_1, P i i_1 • co i_1 + (∑ i_1, P i i_1 * (co i_1) u) • co i)) u
    simp only [Q, dotProduct, mulVec]; rw [this.fderiv]; /-> ⊢ (∑ i, ((co i) u • ∑ i_1, P i i_1 • co i_1 + (∑ i_1, P i i_1 * (co i_1) u) • co i)) w = ∑ x, (co x) u * ∑ x_1, P x x_1 * (co x_1) w + ∑ x, (co x) w * ∑ x_1, P x x_1 * (co x_1) u -/ simp [sum_add_distrib, mul_comm]
  rw [(((sQ.differentiable (by simp) u).hasFDerivAt.const_mul (-1/4)).exp.const_mul (√z)⁻¹).fderiv]
  --> ⊢ … = ((√z)⁻¹ • rexp (-1 / 4 * Q u) • (-1 / 4) • fderiv ℝ Q u) (ee i k) ^ 2
  simp only [ContinuousLinearMap.smul_apply, dQ, co_ee, lf_eq, smul_eq_mul, ψ]
  --> ⊢ ((√z)⁻¹ * rexp (-1 / 4 * Q u)) ^ 2 * (1 / 4 * (P *ᵥ Pi.single (i, k) 1 ⬝ᵥ fun x => (co x) u) ^ 2) = ((√z)⁻¹ * (rexp (-1 / 4 * Q u) * (-1 / 4 * ((fun x => (co x) u) ⬝ᵥ P *ᵥ Pi.single (i, k) 1 + Pi.single (i, k) 1 ⬝ᵥ P *ᵥ fun x => (co x) u)))) ^ 2
  rw [sy (Pi.single _ _), dotProduct_comm]; /-> ⊢ ((√z)⁻¹ * rexp (-1 / 4 * Q u)) ^ 2 * (1 / 4 * ((fun x => (co x) u) ⬝ᵥ P *ᵥ Pi.single (i, k) 1) ^ 2) = ((√z)⁻¹ * (rexp (-1 / 4 * Q u) * (-1 / 4 * (… + (fun x => (co x) u) ⬝ᵥ P *ᵥ Pi.single (i, k) 1)))) ^ 2 -/ ring

open Complex (I) in
lemma gstep {μ : Measure (Conf N)} [SFinite μ] {w : Conf N → ℂ} {Y : Conf N → ℝ} (hw : Integrable w μ) (hY : Continuous Y) {a t : ℝ} (ht : 0 < t) (ha : 0 < 1+2*t^2*a) (b c d : ℂ)
    (h : ∀ k : ℝ, ∫ u, w u * Complex.exp (I*Y u*k) ∂μ = d * Complex.exp (-a/2*k^2+b*k+c)) :
    ∫ u, w u * (rexp (-t^2*Y u^2) : ℝ) ∂μ = d / (√(1+2*t^2*a) : ℝ) * Complex.exp (c + t^2*b^2/(1+2*t^2*a : ℝ)) := by
  have t0 := Complex.ofReal_ne_zero.2 ht.ne'
  --> t0 : ↑t ≠ 0
  have p0 : ((√π:ℝ):ℂ) ≠ 0 := Complex.ofReal_ne_zero.2 (by positivity)
  have q {A : ℝ} (hA : 0 < A) (b c : ℂ) : ∫ k : ℝ, Complex.exp (-(A/(2*t)^2:ℝ)*k^2+b*k+c) = 2*t*√π * (Complex.exp (c+t^2*b^2/A) / √A) := by
    rw [integral_cexp_quadratic (by rw [Complex.neg_re, Complex.ofReal_re, neg_lt_zero]; positivity), neg_neg, ← Complex.ofReal_div, show (1/2:ℂ) = (1/2:ℝ) by simp, ← Complex.ofReal_cpow (by positivity), ← sqrt_eq_rpow, sqrt_div pi_pos.le, sqrt_div hA.le, sqrt_sq (by positivity)]
    --> ⊢ ↑(√π / (√A / (2 * t))) * Complex.exp (c - b ^ 2 / (4 * -↑(A / (2 * t) ^ 2))) = …
    rw [show c - b^2/(4*-(A/(2*t)^2:ℝ)) = c+t^2*b^2/A by have := Complex.ofReal_ne_zero.2 hA.ne'; push_cast; field_simp; /-> this : ↑A ≠ 0  ⊢ c * 4 * ↑A - -(b ^ 2 * 2 ^ 2 * ↑t ^ 2) = 4 * (c * ↑A + b ^ 2 * ↑t ^ 2) -/ ring]
    --> ⊢ ↑(√π / (√A / (2 * t))) * … = 2 * ↑t * ↑√π * (Complex.exp (c + ↑t ^ 2 * b ^ 2 / ↑A) / ↑√A)
    generalize Complex.exp _ = e
    --> e : ℂ  ⊢ ↑(√π / (√A / (2 * t))) * e = 2 * ↑t * ↑√π * (e / ↑√A)
    push_cast; /-> ⊢ ↑√π / (↑√A / (2 * ↑t)) * e = 2 * ↑t * ↑√π * (e / ↑√A) -/ field_simp
  have F := integral_integral_swap (f := fun u (k : ℝ) => w u * (rexp (-(1/(2*t)^2)*k^2):ℝ) * Complex.exp (I*Y u*k)) ((hw.mul_prod (integrable_exp_neg_mul_sq (b := 1/(2*t)^2) (by positivity)).ofReal).mul_bdd (c := 1) (Continuous.aestronglyMeasurable (by fun_prop)) (by simp [Complex.norm_exp]))
  --> F : ∫ (x : Conf N), ∫ (y : ℝ), w x * ↑(rexp (-(1 / (2 * t) ^ 2) * y ^ 2)) * Complex.exp (I * ↑(Y x) * ↑y) ∂ℙ ∂μ = ∫ (y : ℝ), ∫ (x : Conf N), w x * ↑(rexp (-(1 / (2 * t) ^ 2) * y ^ 2)) * Complex.exp (I * ↑(Y x) * ↑y) ∂μ ∂ℙ
  apply mul_left_cancel₀ (a := (2*t*√π : ℂ)) (mul_ne_zero (by simpa using t0) p0)
  --> ⊢ 2 * ↑t * ↑√π * … = 2 * ↑t * ↑√π * (d / ↑√(1 + 2 * t ^ 2 * a) * …)
  rw [← integral_const_mul]
  --> ⊢ ∫ (a : Conf N), 2 * ↑t * ↑√π * (w a * ↑(rexp (-t ^ 2 * Y a ^ 2))) ∂μ = …
  refine Eq.trans ?_ (F.trans ?_)
  --> ⊢ … = ∫ (x : Conf N), ∫ (y : ℝ), w x * ↑(rexp (-(1 / (2 * t) ^ 2) * y ^ 2)) * Complex.exp (I * ↑(Y x) * ↑y) ∂ℙ ∂μ
  · congr 1; ext u
    --> u : Conf N
    --> ⊢ 2 * ↑t * ↑√π * (w u * ↑(rexp (-t ^ 2 * Y u ^ 2))) = ∫ (y : ℝ), w u * … * Complex.exp (I * ↑(Y u) * ↑y) ∂ℙ
    have := q one_pos (I*Y u) 0
    --> this : ∫ (k : ℝ), Complex.exp (-↑(1 / (2 * t) ^ 2) * ↑k ^ 2 + I * ↑(Y u) * ↑k + 0) = 2 * ↑t * ↑√π * (Complex.exp (0 + ↑t ^ 2 * (I * ↑(Y u)) ^ 2 / ↑1) / ↑√1)
    simp only [mul_assoc (w u), integral_const_mul, Complex.ofReal_exp, ← Complex.exp_add]
    --> ⊢ 2 * ↑t * ↑√π * (w u * Complex.exp ↑(-t ^ 2 * Y u ^ 2)) = w u * ∫ (a : ℝ), Complex.exp (↑(-(1 / (2 * t) ^ 2) * a ^ 2) + I * ↑(Y u) * ↑a) ∂ℙ
    push_cast at this ⊢; simp only [add_zero] at this; rw [this]; simp [mul_pow]; /-> this : ∫ (k : ℝ), Complex.exp (-(1 / (2 * ↑t) ^ 2) * ↑k ^ 2 + I * ↑(Y u) * ↑k) = 2 * ↑t * ↑√π * (Complex.exp (0 + ↑t ^ 2 * (I * ↑(Y u)) ^ 2 / 1) / ↑√1)  ⊢ 2 * ↑t * ↑√π * (w u * Complex.exp (-(↑t ^ 2 * ↑(Y u) ^ 2))) = w u * (2 * ↑t * ↑√π * Complex.exp (-(↑t ^ 2 * ↑(Y u) ^ 2))) -/ ring
  --> ⊢ ∫ (y : ℝ), ∫ (x : Conf N), w x * ↑(rexp (-(1 / (2 * t) ^ 2) * y ^ 2)) * Complex.exp (I * ↑(Y x) * ↑y) ∂μ ∂ℙ = …
  · trans d * ∫ k : ℝ, Complex.exp (-((1+2*t^2*a)/(2*t)^2:ℝ)*k^2+b*k+c)
    --> ⊢ … = d * ∫ (k : ℝ), Complex.exp (-↑((1 + 2 * t ^ 2 * a) / (2 * t) ^ 2) * ↑k ^ 2 + b * ↑k + c)
    · simp only [mul_right_comm (w _), integral_mul_const, h]
      --> ⊢ ∫ (y : ℝ), d * Complex.exp (-↑a / 2 * ↑y ^ 2 + b * ↑y + c) * … ∂ℙ = …
      rw [← integral_const_mul]; congr 1; ext k
      --> k : ℝ
      --> ⊢ d * Complex.exp (-↑a / 2 * ↑k ^ 2 + b * ↑k + c) * ↑(rexp (-(1 / (2 * t) ^ 2) * k ^ 2)) = d * …
      rw [mul_assoc, Complex.ofReal_exp, ← Complex.exp_add]; congr 2; push_cast; field_simp; /-> ⊢ 2 * (↑k * (-(↑a * ↑k) + 2 * b) + 2 * c) * ↑t ^ 2 + -↑k ^ 2 = ↑k * (-(↑k * (1 + ↑a * 2 * ↑t ^ 2)) + 2 ^ 2 * b * ↑t ^ 2) + 2 ^ 2 * c * ↑t ^ 2 -/ ring
    --> ⊢ d * ∫ (k : ℝ), Complex.exp (-↑((1 + 2 * t ^ 2 * a) / (2 * t) ^ 2) * ↑k ^ 2 + b * ↑k + c) = …
    rw [q ha]; /-> ⊢ d * (2 * ↑t * ↑√π * (… / ↑√(1 + 2 * t ^ 2 * a))) = 2 * ↑t * ↑√π * (d / ↑√(1 + 2 * t ^ 2 * a) * Complex.exp (c + ↑t ^ 2 * b ^ 2 / ↑(1 + 2 * t ^ 2 * a))) -/ ring
def GF (t x y a b c : ℝ) := rexp (-t^2*((1+2*t^2*b)*x^2+(1+2*t^2*a)*y^2-4*t^2*c*x*y)/(1+2*t^2*(a+b)+4*t^4*(a*b-c^2))) / √(1+2*t^2*(a+b)+4*t^4*(a*b-c^2))
open Complex (I) in
lemma gpair {μ : Measure (Conf N)} [IsProbabilityMeasure μ] {X Y : Conf N → ℝ} (hX : Continuous X) (hY : Continuous Y) {a b c t : ℝ} (ht : 0 < t)
    (h : ∀ k l : ℝ, ∃ v : ℝ≥0, v = a*k^2+2*c*k*l+b*l^2 ∧ μ.map (fun u => k*X u+l*Y u) = gaussianReal 0 v) (x y) :
    ∫ u, rexp (-t^2*(x+X u)^2) * rexp (-t^2*(y+Y u)^2) ∂μ = GF t x y a b c := by
  have p (k l) : 0 ≤ a*k^2+2*c*k*l+b*l^2 := by obtain ⟨v, e, -⟩ := h k l; /-> v : ℝ≥0;  e : ↑v = a * k ^ 2 + 2 * c * k * l + b * l ^ 2 -/ exact e ▸ v.2
  have a0 : 0 ≤ a := by simpa using p 1 0
  have b0 : 0 ≤ b := by simpa using p 0 1
  have d0 : 0 ≤ a*b-c^2 := by
    have := discrim_le_zero (a := a) (b := 2*c) (c := b) fun k => by linarith [p k 1]
    --> this : discrim a (2 * c) b ≤ 0
    unfold discrim at this; /-> this : (2 * c) ^ 2 - 4 * a * b ≤ 0 -/ linarith
  have A0 : 0 < 1+2*t^2*a := by positivity
  have D0 : 0 < 1+2*t^2*(a+b)+4*t^4*(a*b-c^2) := by positivity
  have A1 := Complex.ofReal_ne_zero.2 A0.ne'
  --> A1 : ↑(1 + 2 * t ^ 2 * a) ≠ 0
  have D1 := Complex.ofReal_ne_zero.2 D0.ne'
  --> D1 : ↑(1 + 2 * t ^ 2 * (a + b) + 4 * t ^ 4 * (a * b - c ^ 2)) ≠ 0
  have s (l : ℝ) := gstep (μ := μ) (w := fun u => Complex.exp (I*(y+Y u:ℝ)*l)) (Y := (x+X ·)) (.of_bound (by fun_prop) 1 (by simp [Complex.norm_exp])) (by fun_prop) ht A0 (I*x-c*l) (I*y*l-b/2*l^2) 1 fun k => by
    --> l k : ℝ
    --> ⊢ ∫ (u : Conf N), Complex.exp (I * ↑(y + Y u) * ↑l) * Complex.exp (I * ↑(x + X u) * ↑k) ∂μ = 1 * Complex.exp (-↑a / 2 * ↑k ^ 2 + (I * ↑x - ↑c * ↑l) * ↑k + (I * ↑y * ↑l - ↑b / 2 * ↑l ^ 2))
    obtain ⟨v, e, m⟩ := h k l
    --> v : ℝ≥0;  e : ↑v = a * k ^ 2 + 2 * c * k * l + b * l ^ 2
    --> m : Measure.map (fun u => k * X u + l * Y u) μ = gaussianReal 0 v
    have := congrArg (Complex.exp (I*(x*k+y*l)) * ·) (complexMGF_gaussianReal m I)
    --> this : Complex.exp (I * (↑x * ↑k + ↑y * ↑l)) * complexMGF (fun u => k * X u + l * Y u) μ I = Complex.exp (I * (↑x * ↑k + ↑y * ↑l)) * Complex.exp (I * ↑0 + ↑↑v * I ^ 2 / 2)
    simp only [complexMGF, ← integral_const_mul, ← Complex.exp_add, e, Complex.I_sq, one_mul] at this ⊢
    --> this : ∫ (a : Conf N), Complex.exp (I * (↑x * ↑k + ↑y * ↑l) + I * ↑(k * X a + l * Y a)) ∂μ = Complex.exp (I * (↑x * ↑k + ↑y * ↑l) + (I * ↑0 + ↑(a * k ^ 2 + 2 * c * k * l + b * l ^ 2) * -1 / 2))
    --> ⊢ ∫ (u : Conf N), Complex.exp (I * ↑(y + Y u) * ↑l + I * ↑(x + X u) * ↑k) ∂μ = …
    refine Eq.trans ?_ (this.trans ?_) <;> congr 1 <;> push_cast
    --> ⊢ (fun u => Complex.exp (I * (↑y + ↑(Y u)) * ↑l + I * (↑x + ↑(X u)) * ↑k)) = fun a => Complex.exp (I * (↑x * ↑k + ↑y * ↑l) + I * (↑k * ↑(X a) + ↑l * ↑(Y a)))
    · ext u; congr 1; /-> u : Conf N  ⊢ I * (↑y + ↑(Y u)) * ↑l + I * (↑x + ↑(X u)) * ↑k = I * (↑x * ↑k + ↑y * ↑l) + I * (↑k * ↑(X u) + ↑l * ↑(Y u)) -/ ring
    --> ⊢ I * (↑x * ↑k + ↑y * ↑l) + (I * 0 + (↑a * ↑k ^ 2 + 2 * ↑c * ↑k * ↑l + ↑b * ↑l ^ 2) * -1 / 2) = … + (I * ↑y * ↑l - ↑b / 2 * ↑l ^ 2)
    · ring
  --> s : ∀ (l : ℝ), ∫ (u : Conf N), Complex.exp (I * ↑(y + Y u) * ↑l) * ↑(rexp (-t ^ 2 * (x + X u) ^ 2)) ∂μ = 1 / ↑√(1 + 2 * t ^ 2 * a) * Complex.exp (I * ↑y * ↑l - ↑b / 2 * ↑l ^ 2 + ↑t ^ 2 * (I * ↑x - ↑c * ↑l) ^ 2 / ↑(1 + 2 * t ^ 2 * a))
  have e : 1+2*t^2*(b-2*t^2*c^2/(1+2*t^2*a)) = (1+2*t^2*(a+b)+4*t^4*(a*b-c^2))/(1+2*t^2*a) := by field_simp; /-> ⊢ 1 + 2 * t ^ 2 * a + 2 * t ^ 2 * (b * (1 + 2 * t ^ 2 * a) - 2 * t ^ 2 * c ^ 2) = 1 + 2 * t ^ 2 * (a + b) + t ^ 4 * 4 * (b * a - c ^ 2) -/ ring
  have := gstep (μ := μ) (w := fun u => (rexp (-t^2*(x+X u)^2):ℝ)) (Y := (y+Y ·)) (.of_bound (by fun_prop) 1 (ae_of_all _ fun u => by rw [Complex.norm_real]; simp; positivity)) (by fun_prop) ht ((div_pos D0 A0).trans_eq e.symm) (I*(y-2*t^2*x*c/(1+2*t^2*a:ℝ))) (I^2*t^2*x^2/(1+2*t^2*a:ℝ)) (1/(√(1+2*t^2*a):ℝ)) fun k => by
    --> k : ℝ
    --> ⊢ ∫ (u : Conf N), ↑(rexp (-t ^ 2 * (x + X u) ^ 2)) * Complex.exp (I * ↑(y + Y u) * ↑k) ∂μ = 1 / ↑√(1 + 2 * t ^ 2 * a) * Complex.exp (-↑(b - 2 * t ^ 2 * c ^ 2 / (1 + 2 * t ^ 2 * a)) / 2 * ↑k ^ 2 + I * (↑y - 2 * ↑t ^ 2 * ↑x * ↑c / ↑(1 + 2 * t ^ 2 * a)) * ↑k + I ^ 2 * ↑t ^ 2 * ↑x ^ 2 / ↑(1 + 2 * t ^ 2 * a))
    refine Eq.trans (by congr 1; ext; exact mul_comm _ _) ((s k).trans ?_); congr 2; push_cast; /-> ⊢ I * ↑y * ↑k - ↑b / 2 * ↑k ^ 2 + ↑t ^ 2 * (I * ↑x - ↑c * ↑k) ^ 2 / (1 + 2 * ↑t ^ 2 * ↑a) = -(↑b - 2 * ↑t ^ 2 * ↑c ^ 2 / (1 + 2 * ↑t ^ 2 * ↑a)) / 2 * ↑k ^ 2 + I * (↑y - 2 * ↑t ^ 2 * ↑x * ↑c / (1 + 2 * ↑t ^ 2 * ↑a)) * ↑k + I ^ 2 * ↑t ^ 2 * ↑x ^ 2 / (1 + 2 * ↑t ^ 2 * ↑a) -/ ring
  --> this : ∫ (u : Conf N), ↑(rexp (-t ^ 2 * (x + X u) ^ 2)) * ↑(rexp (-t ^ 2 * (y + Y u) ^ 2)) ∂μ = 1 / ↑√(1 + 2 * t ^ 2 * a) / ↑√(1 + 2 * t ^ 2 * (b - 2 * t ^ 2 * c ^ 2 / (1 + 2 * t ^ 2 * a))) * Complex.exp (I ^ 2 * ↑t ^ 2 * ↑x ^ 2 / ↑(1 + 2 * t ^ 2 * a) + ↑t ^ 2 * (I * (↑y - 2 * ↑t ^ 2 * ↑x * ↑c / ↑(1 + 2 * t ^ 2 * a))) ^ 2 / ↑(1 + 2 * t ^ 2 * (b - 2 * t ^ 2 * c ^ 2 / (1 + 2 * t ^ 2 * a))))
  apply Complex.ofReal_injective
  --> ⊢ ↑(∫ (u : Conf N), rexp (-t ^ 2 * (x + X u) ^ 2) * rexp (-t ^ 2 * (y + Y u) ^ 2) ∂μ) = ↑(GF t x y a b c)
  rw [← integral_complex_ofReal]; simp only [Complex.ofReal_mul]
  --> ⊢ ∫ (x_1 : Conf N), ↑(rexp (-t ^ 2 * (x + X x_1) ^ 2)) * ↑(rexp (-t ^ 2 * (y + Y x_1) ^ 2)) ∂μ = ↑(GF t x y a b c)
  rw [this, e, GF, sqrt_div D0.le, Complex.ofReal_div (rexp _), div_eq_inv_mul (rexp _ : ℂ), Complex.ofReal_exp]; congr 1
  --> ⊢ 1 / ↑√(1 + 2 * t ^ 2 * a) / ↑(√(1 + 2 * t ^ 2 * (a + b) + 4 * t ^ 4 * (a * b - c ^ 2)) / √(1 + 2 * t ^ 2 * a)) = (↑√(1 + 2 * t ^ 2 * (a + b) + 4 * t ^ 4 * (a * b - c ^ 2)))⁻¹
  · have := Complex.ofReal_ne_zero.2 (sqrt_pos.2 A0).ne'
    --> this : ↑√(1 + 2 * t ^ 2 * a) ≠ 0
    rw [Complex.ofReal_div]; /-> ⊢ 1 / ↑√(1 + 2 * t ^ 2 * a) / (↑… / ↑√(1 + 2 * t ^ 2 * a)) = … -/ field_simp
  --> ⊢ Complex.exp (I ^ 2 * ↑t ^ 2 * ↑x ^ 2 / ↑(1 + 2 * t ^ 2 * a) + ↑t ^ 2 * (I * (↑y - 2 * ↑t ^ 2 * ↑x * ↑c / ↑(1 + 2 * t ^ 2 * a))) ^ 2 / ↑((1 + 2 * t ^ 2 * (a + b) + 4 * t ^ 4 * (a * b - c ^ 2)) / (1 + 2 * t ^ 2 * a))) = Complex.exp ↑(-t ^ 2 * ((1 + 2 * t ^ 2 * b) * x ^ 2 + (1 + 2 * t ^ 2 * a) * y ^ 2 - 4 * t ^ 2 * c * x * y) / (1 + 2 * t ^ 2 * (a + b) + 4 * t ^ 4 * (a * b - c ^ 2)))
  congr 1; rw [mul_pow, Complex.I_sq]
  --> ⊢ -1 * ↑t ^ 2 * ↑x ^ 2 / ↑(1 + 2 * t ^ 2 * a) + ↑t ^ 2 * (-1 * … ^ 2) / … = …
  have e2 : (1+2*t^2*b) = (1+2*t^2*(a+b)+4*t^4*(a*b-c^2)+4*t^4*c^2)/(1+2*t^2*a) := by field_simp; /-> ⊢ (1 + 2 * t ^ 2 * b) * (1 + 2 * t ^ 2 * a) = 1 + 2 * t ^ 2 * (a + b) + t ^ 4 * 4 * (b * a - c ^ 2) + t ^ 4 * 4 * c ^ 2 -/ ring
  rw [e2]; clear this s e e2
  --> ⊢ … = ↑(-t ^ 2 * ((1 + 2 * t ^ 2 * (a + b) + 4 * t ^ 4 * (a * b - c ^ 2) + 4 * t ^ 4 * c ^ 2) / (1 + 2 * t ^ 2 * a) * x ^ 2 + (1 + 2 * t ^ 2 * a) * y ^ 2 - 4 * t ^ 2 * c * x * y) / …)
  generalize 1+2*t^2*a = A at *; generalize 1+2*t^2*(a+b)+4*t^4*(a*b-c^2) = D at *
  --> A : ℝ;  A0 : 0 < A;  A1 : ↑A ≠ 0;  D : ℝ;  D0 : 0 < D;  D1 : ↑D ≠ 0
  --> ⊢ -1 * ↑t ^ 2 * ↑x ^ 2 / ↑A + ↑t ^ 2 * (-1 * (↑y - 2 * ↑t ^ 2 * ↑x * ↑c / ↑A) ^ 2) / ↑(D / A) = ↑(-t ^ 2 * ((D + 4 * t ^ 4 * c ^ 2) / A * x ^ 2 + A * y ^ 2 - 4 * t ^ 2 * c * x * y) / D)
  push_cast; field_simp; /-> ⊢ ↑t ^ 2 * (-(↑x ^ 2 * ↑D) + -(↑A * ↑y - ↑t ^ 2 * ↑x * 2 * ↑c) ^ 2) = -(↑t ^ 2 * (↑x ^ 2 * (↑D + ↑t ^ 4 * ↑c ^ 2 * 4) + ↑A ^ 2 * ↑y ^ 2 - ↑t ^ 2 * ↑x * ↑A * ↑y * ↑c * 4)) -/ ring
end WC
end

/-! ## Smooth cutoffs -/
noncomputable section
namespace WC
open MeasureTheory ProbabilityTheory Real Finset
open scoped RealInnerProductSpace ENNReal NNReal
variable {N : ℕ}
lemma step : ∃ s d : ℝ → ℝ, Sm s ∧ (∀ x, HasDerivAt s (d x) x) ∧ (∀ x, 0 ≤ d x ∧ d x ≤ 1.01) ∧ (∀ x ≤ 0, s x = 0 ∧ d x = 0) ∧ ∀ x ≥ 1, s x = 1 ∧ d x = 0 := by
  let b : ContDiffBump (1/2:ℝ) := ⟨0.499, 1/2, by norm_num, by norm_num⟩
  have c : Continuous (b.normed volume) := b.continuous_normed
  have d (x) := (c.integral_hasStrictDerivAt 0 x).hasDerivAt
  --> d : ∀ (x : ℝ), HasDerivAt (fun u => ∫ (x : ℝ) in 0..u, b.normed ℙ x) (b.normed ℙ x) x
  have s : Function.support (b.normed volume) = Set.Ioo 0 1 := by rw [b.support_normed_eq, Real.ball_eq_Ioo]; /-> ⊢ Set.Ioo (1 / 2 - b.rOut) (1 / 2 + b.rOut) = Set.Ioo 0 1 -/ norm_num [b]
  have z := Function.support_subset_iff'.1 s.le
  --> z : ∀ x ∉ Set.Ioo 0 1, b.normed ℙ x = 0
  refine ⟨_, _, ?_, d, fun x => ⟨b.nonneg_normed x, (div_le_div₀ zero_le_one b.le_one (by rw [volume_real_closedBall] <;> norm_num [b]) (b.measure_closedBall_le_integral volume)).trans ?_⟩, fun x h => ⟨?_, z x (by grind)⟩, fun x h => ⟨?_, z x (by grind)⟩⟩
  --> ⊢ Sm fun u => ∫ (x : ℝ) in 0..u, b.normed ℙ x
  · rw [Sm, contDiff_infty_iff_deriv, funext fun x => (d x).deriv]; /-> ⊢ (Differentiable ℝ fun u => ∫ (x : ℝ) in 0..u, b.normed ℙ x) ∧ ContDiff ℝ (↑⊤) (b.normed ℙ) -/ exact ⟨fun x => (d x).differentiableAt, b.contDiff_normed⟩
  --> x : ℝ  ⊢ 1 / ℙ.real (Metric.closedBall (1 / 2) b.rIn) ≤ 1.01
  · norm_num [b]
  --> x : ℝ;  h : x ≤ 0  ⊢ ∫ (x : ℝ) in 0..x, b.normed ℙ x = 0
  · exact intervalIntegral.integral_zero_ae (ae_of_all _ fun y hy => z y (by rw [Set.uIoc_of_ge h] at hy; /-> y : ℝ;  hy : y ∈ Set.Ioc x 0  ⊢ y ∉ Set.Ioo 0 1 -/ grind))
  --> x : ℝ;  h : x ≥ 1  ⊢ ∫ (x : ℝ) in 0..x, b.normed ℙ x = 1
  · rw [intervalIntegral.integral_eq_integral_of_support_subset (by rw [s]; grind), b.integral_normed]
structure Ramp (h w : ℝ) where
  f : ℝ → ℝ
  d : ℝ → ℝ
  sm : ContDiff ℝ (⊤:ℕ∞) f
  hd : ∀ x, HasDerivAt f (d x) x
  odd : ∀ x, f (-x) = -f x
  d0 : ∀ x, 0 ≤ d x
  d1 : ∀ x, d x ≤ 1.01/w
  lo : ∀ x, |x| ≤ h → f x = 0 ∧ d x = 0
  hi : ∀ x ≥ h+w, f x = 1 ∧ d x = 0 ∧ d (-x) = 0
  h0 : 0 ≤ h
  w0 : 0 < w
lemma ramp {h w : ℝ} (h0 : 0 ≤ h) (w0 : 0 < w) : Nonempty (Ramp h w) := by
  obtain ⟨s, d, S, D, B, L, R⟩ := step
  --> s d : ℝ → ℝ;  S : Sm s;  D : ∀ (x : ℝ), HasDerivAt s (d x) x;  B : ∀ (x : ℝ), 0 ≤ d x ∧ d x ≤ 1.01
  --> L : ∀ x ≤ 0, s x = 0 ∧ d x = 0;  R : ∀ x ≥ 1, s x = 1 ∧ d x = 0
  have l (x) (k : x ≤ h) := L ((x-h)/w) (by rw [div_le_iff₀ w0]; /-> x : ℝ;  k : x ≤ h  ⊢ x - h ≤ 0 * w -/ linarith)
  --> l : ∀ x ≤ h, s ((x - h) / w) = 0 ∧ d ((x - h) / w) = 0
  refine ⟨fun x => s ((x-h)/w) - s ((-x-h)/w), fun x => (d ((x-h)/w) + d ((-x-h)/w))/w, by unfold Sm at S; fun_prop, fun x => ?_, by simp, fun x => div_nonneg (add_nonneg (B _).1 (B _).1) w0.le, fun x => ?_, fun x k => ?_, fun x k => ?_, h0, w0⟩
  --> x : ℝ
  --> ⊢ HasDerivAt (fun x => s ((x - h) / w) - s ((-x - h) / w)) ((d ((x - h) / w) + d ((-x - h) / w)) / w) x
  · exact (((D _).comp x (((hasDerivAt_id' x).sub_const h).div_const w)).sub ((D _).comp x (((hasDerivAt_neg' x).sub_const h).div_const w))).congr_deriv (by ring)
  --> x : ℝ  ⊢ (d ((x - h) / w) + d ((-x - h) / w)) / w ≤ 1.01 / w
  · gcongr; rcases le_total x 0 with k | k
    --> k : x ≤ 0  ⊢ d ((x - h) / w) + d ((-x - h) / w) ≤ 1.01
    · simp [l x (by linarith), B]
    --> k : 0 ≤ x  ⊢ d ((x - h) / w) + d ((-x - h) / w) ≤ 1.01
    · simp [l (-x) (by linarith), B]
  --> x : ℝ;  k : |x| ≤ h
  --> ⊢ s ((x - h) / w) - s ((-x - h) / w) = 0 ∧ (d ((x - h) / w) + d ((-x - h) / w)) / w = 0
  · simp [l x (by grind), l (-x) (by grind)]
  --> x : ℝ;  k : x ≥ h + w
  --> ⊢ s ((x - h) / w) - s ((-x - h) / w) = 1 ∧ (d ((x - h) / w) + d ((-x - h) / w)) / w = 0 ∧ (d ((-x - h) / w) + d ((- -x - h) / w)) / w = 0
  · simp [l (-x) (by linarith), R ((x-h)/w) ((one_le_div w0).2 (by linarith))]
namespace Ramp
variable {h w : ℝ} (r : Ramp h w)
lemma dc : Continuous r.d := by rw [← funext fun x => (r.hd x).deriv]; /-> ⊢ Continuous (deriv r.f) -/ exact r.sm.continuous_deriv (by simp)
lemma bd {x} (k : 0 ≤ x) : 0 ≤ r.f x ∧ r.f x ≤ 1 := by
  have m := monotone_of_hasDerivAt_nonneg r.hd r.d0
  --> m : Monotone r.f
  exact ⟨(r.lo 0 (by simp [r.h0])).1.ge.trans (m k), (m (le_max_left x (h+w))).trans (r.hi _ (le_max_right _ _)).1.le⟩
lemma il : IL volume (r.d ·^2) (1.01/w*2) := by
  have := r.w0; have c := r.dc
  --> this : 0 < w;  c : Continuous r.d
  have s : Function.support r.d ⊆ Set.Ioc (-(h+w)) (h+w) := fun x hx => by
    --> x : ℝ;  hx : x ∈ Function.support r.d  ⊢ x ∈ Set.Ioc (-(h + w)) (h + w)
    constructor <;> by_contra! k <;> apply hx
    --> k : x ≤ -(h + w)  ⊢ r.d x = 0
    · simpa using (r.hi (-x) (by linarith)).2.2
    --> k : h + w < x  ⊢ r.d x = 0
    · exact (r.hi x k.le).2.1
  refine (IL.mul (f := r.d) ⟨(integrableOn_iff_integrable_of_support_subset s).1 c.integrableOn_Ioc, ?_⟩ _).mono (by fun_prop) (fun _ => sq_nonneg _) fun x => by nlinarith [r.d0 x, r.d1 x]
  --> ⊢ ∫ (x : ℝ), r.d x ∂ℙ ≤ 2
  rw [← intervalIntegral.integral_eq_integral_of_support_subset s, intervalIntegral.integral_eq_sub_of_hasDerivAt (fun x _ => r.hd x) (c.intervalIntegrable _ _), r.odd, (r.hi _ le_rfl).1]; /-> ⊢ 1 - -1 ≤ 2 -/ norm_num
def an (x : ℝ) := π/2*r.f x
@[fun_prop] lemma an_sm : ContDiff ℝ (⊤:ℕ∞) r.an := contDiff_const.mul r.sm
@[fun_prop] lemma an_c : Continuous r.an := r.an_sm.continuous
lemma good {x} (k : cos (r.an x) ≠ 0) : |x| < h+w := by
  contrapose! k
  --> k : h + w ≤ |x|  ⊢ cos (r.an x) = 0
  have := (r.hi _ k).1
  --> this : r.f |x| = 1
  rcases abs_choice x with e | e <;> simp only [e, r.odd, neg_eq_iff_eq_neg] at this <;> simp [an, this]
end Ramp
def dens (v h : ℝ) := (√(2*π*v))⁻¹ * rexp (-h^2/(2*v))
lemma IL.gauss {f k : ℝ → ℝ} {a} {v : ℝ≥0} (p : IL volume k a) (hv : v ≠ 0) (m : Measurable f) (n : ∀ x, 0 ≤ f x) (e : ∀ x, dens v x * f x ≤ k x) : IL (gaussianReal 0 v) f a := by
  have := p.mono (by unfold dens; fun_prop) (fun x => mul_nonneg (by unfold dens; positivity) (n x)) e
  --> this : IL ℙ (fun x => dens (↑v) x * f x) a
  rw [IL, integral_gaussianReal_eq_integral_smul hv, gaussianReal_of_var_ne_zero _ hv, integrable_withDensity_iff_integrable_smul' (by fun_prop) (ae_of_all _ fun _ => gaussianPDF_lt_top)]
  --> ⊢ Integrable (fun x => (gaussianPDF 0 v x).toReal • f x) ℙ ∧ ∫ (x : ℝ), gaussianPDFReal 0 v x • f x ≤ a
  simp only [toReal_gaussianPDF, gaussianPDFReal, sub_zero]; /-> ⊢ Integrable (fun x => ((√(2 * π * ↑v))⁻¹ * rexp (-x ^ 2 / (2 * ↑v))) • f x) ℙ ∧ ∫ (x : ℝ), ((√(2 * π * ↑v))⁻¹ * rexp (-x ^ 2 / (2 * ↑v))) • f x ≤ a -/ exact this
lemma Ramp.tails {h w V : ℝ} (r : Ramp h w) (h0 : 0 < h) (V0 : 0 < V) {v : ℝ≥0} (hv : (v:ℝ) = 0 ∨ v = V) :
    IL (gaussianReal 0 v) (fun x => sin (r.an x)^2) (dens V h*(2*V/h)) ∧ IL (gaussianReal 0 v) (r.d ·^2) (dens V h*(1.01/w*2)) := by
  have w0 := r.w0; have c := r.dc
  --> w0 : 0 < w;  c : Continuous r.d
  have d0 (h) : 0 ≤ dens V h := by unfold dens; /-> ⊢ 0 ≤ (√(2 * π * V))⁻¹ * rexp (-h ^ 2 / (2 * V)) -/ positivity
  rcases hv with e | rfl
  --> e : ↑v = 0
  · rw [NNReal.coe_eq_zero.1 e, gaussianReal_zero_var]
    --> ⊢ IL (Measure.dirac 0) (fun x => sin (r.an x) ^ 2) (dens V h * (2 * V / h)) ∧ IL (Measure.dirac 0) (fun x => r.d x ^ 2) (dens V h * (1.01 / w * 2))
    constructor <;> refine ⟨integrable_dirac enorm_lt_top, le_trans (b := 0) ?_ (by have := d0 h; positivity)⟩ <;> simp [Ramp.an, r.lo 0 (by simp [h0.le])]
  --> V0 : 0 < ↑v;  d0 : ∀ (h : ℝ), 0 ≤ dens (↑v) h
  --> ⊢ IL (gaussianReal 0 v) (fun x => sin (r.an x) ^ 2) (dens (↑v) h * (2 * ↑v / h)) ∧ IL (gaussianReal 0 v) (fun x => r.d x ^ 2) (dens (↑v) h * (1.01 / w * 2))
  have v0 : v ≠ 0 := by exact_mod_cast V0.ne'
  constructor
  --> ⊢ IL (gaussianReal 0 v) (fun x => sin (r.an x) ^ 2) (dens (↑v) h * (2 * ↑v / h))
  · have e : ∫ x, (Set.Ioi h).indicator (fun x => rexp (h^2/v)*rexp (-(h/v)*x)) |x| = 2*v/h := by
      rw [integral_comp_abs, setIntegral_indicator measurableSet_Ioi, Set.Ioi_inter_Ioi, max_eq_right h0.le, integral_const_mul, integral_exp_mul_Ioi (neg_lt_zero.2 (by positivity)), neg_mul, exp_neg]; /-> ⊢ 2 * (rexp (h ^ 2 / ↑v) * (-(rexp (h / ↑v * h))⁻¹ / -(h / ↑v))) = 2 * ↑v / h -/ field_simp
    refine (IL.mul ⟨.of_integral_ne_zero (e.trans_ne (by positivity)), e.le⟩ _ (d0 h)).gauss v0 (by fun_prop) (fun _ => sq_nonneg _) fun x => ?_
    --> x : ℝ
    --> ⊢ dens (↑v) x * sin (r.an x) ^ 2 ≤ dens (↑v) h * (Set.Ioi h).indicator (fun x => rexp (h ^ 2 / ↑v) * rexp (-(h / ↑v) * x)) |x|
    rcases le_or_gt |x| h with k | k
    --> k : |x| ≤ h
    · simp [Ramp.an, r.lo x k, k]
    --> k : h < |x|
    grw [Set.indicator_of_mem (by exact k), mul_le_of_le_one_right (d0 x) (sin_sq_le_one _)]
    --> ⊢ dens (↑v) x ≤ dens (↑v) h * (rexp (h ^ 2 / ↑v) * rexp (-(h / ↑v) * |x|))
    unfold dens; rw [mul_assoc _ (rexp _), ← exp_add, ← exp_add, ← sq_abs x]; gcongr 2
    --> ⊢ -|x| ^ 2 / (2 * ↑v) ≤ -h ^ 2 / (2 * ↑v) + (h ^ 2 / ↑v + -(h / ↑v) * |x|)
    linear_combination sq_nonneg (|x|-h)/(2*v)
  --> ⊢ IL (gaussianReal 0 v) (fun x => r.d x ^ 2) (dens (↑v) h * (1.01 / w * 2))
  · refine (r.il.mul _ (d0 h)).gauss v0 (by fun_prop) (fun _ => sq_nonneg _) fun x => ?_
    --> x : ℝ  ⊢ dens (↑v) x * r.d x ^ 2 ≤ dens (↑v) h * r.d x ^ 2
    rcases le_or_gt |x| h with k | k
    --> k : |x| ≤ h
    · simp [r.lo x k]
    --> k : h < |x|
    unfold dens; rw [← sq_abs x]; /-> ⊢ (√(2 * π * ↑v))⁻¹ * rexp (-|x| ^ 2 / (2 * ↑v)) * r.d x ^ 2 ≤ (√(2 * π * ↑v))⁻¹ * rexp (-h ^ 2 / (2 * ↑v)) * r.d x ^ 2 -/ gcongr
structure Bump (lo hi A B : ℝ) where
  f : ℝ → ℝ
  sm : ContDiff ℝ (⊤:ℕ∞) f
  odd : ∀ x, f (-x) = -f x
  one : ∫ x, f x^2 = 1
  sup : ∀ x, f x^2 ≤ A ∧ (f x ≠ 0 → lo < |x| ∧ |x| < hi)
  kin : IL volume (deriv f ·^2) B
lemma bump {lo hi w : ℝ} (l0 : 0 ≤ lo) (w0 : 0 < w) (h : 0 < hi-lo-2*w) : Nonempty (Bump lo hi (1/(2*(hi-lo-2*w))) (2.02/w/(hi-lo-2*w))) := by
  obtain ⟨a⟩ := ramp l0 w0; obtain ⟨b⟩ := ramp (h := hi-w) (by linarith) w0
  --> a : Ramp lo w;  b : Ramp (hi - w) w
  let f (x) := a.f x - b.f x
  have S : Sm f := a.sm.sub b.sm
  have o (x) : f (-x) = -f x := by simp only [f, Ramp.odd]; /-> ⊢ -a.f x - -b.f x = -(a.f x - b.f x) -/ ring
  have s (x) : f x^2 ≤ 1 ∧ (f x ≠ 0 → lo < |x| ∧ |x| < hi) := by
    have p (x) (k : 0 ≤ x) : f x^2 ≤ 1 ∧ (f x ≠ 0 → lo < |x| ∧ |x| < hi) := by
      have := a.bd k; have := b.bd k; have := a.lo x; have := b.lo x; have := a.hi x; have := b.hi x
      --> this✝⁴ : 0 ≤ a.f x ∧ a.f x ≤ 1;  this✝³ : 0 ≤ b.f x ∧ b.f x ≤ 1
      --> this✝² : |x| ≤ lo → a.f x = 0 ∧ a.d x = 0;  this✝¹ : |x| ≤ hi - w → b.f x = 0 ∧ b.d x = 0
      --> this✝ : x ≥ lo + w → a.f x = 1 ∧ a.d x = 0 ∧ a.d (-x) = 0
      --> this : x ≥ hi - w + w → b.f x = 1 ∧ b.d x = 0 ∧ b.d (-x) = 0
      simp only [f, sq_le_one_iff_abs_le_one]; clear o S f; /-> ⊢ |a.f x - b.f x| ≤ 1 ∧ (a.f x - b.f x ≠ 0 → lo < |x| ∧ |x| < hi) -/ grind
    rcases le_total 0 x with k | k
    --> k : 0 ≤ x
    · exact p x k
    --> k : x ≤ 0
    · simpa [o] using p (-x) (by linarith)
  have I : Integrable (f ·^2) := (integrableOn_iff_integrable_of_support_subset (s := Set.Icc (-hi) hi) fun x hx => abs_le.1 ((s x).2 (by simpa using hx)).2.le).1 (S.continuous.fun_pow 2).integrableOn_Icc
  have Z : 2*(hi-lo-2*w) ≤ ∫ x, f x^2 := by
    have e (x) : f x^2 = f |x|^2 := by rcases abs_choice x with e | e <;> simp [e, o]
    rw [funext e, integral_comp_abs (f := (f ·^2))]; gcongr 1
    --> ⊢ hi - lo - 2 * w ≤ ∫ (x : ℝ) in Set.Ioi 0, f x ^ 2
    refine le_trans ?_ (setIntegral_mono_set (s := Set.Icc (lo+w) (hi-w)) I.integrableOn (ae_of_all _ fun _ => sq_nonneg _) (ae_of_all _ fun x hx => show 0 < x by linarith [hx.1]))
    --> ⊢ hi - lo - 2 * w ≤ ∫ (x : ℝ) in Set.Icc (lo + w) (hi - w), f x ^ 2
    rw [setIntegral_congr_fun (g := fun _ => 1) measurableSet_Icc fun x hx => by simp [f, a.hi x hx.1, b.lo x (abs_le.2 ⟨by linarith [hx.1], hx.2⟩)], setIntegral_const, volume_real_Icc_of_le (by linarith), smul_eq_mul]; /-> ⊢ hi - lo - 2 * w ≤ (hi - w - (lo + w)) * 1 -/ linarith
  generalize hz : ∫ x, f x^2 = z at Z
  --> z : ℝ;  hz : ∫ (x : ℝ), f x ^ 2 = z;  Z : 2 * (hi - lo - 2 * w) ≤ z
  have z0 : 0 < z := by linarith
  refine ⟨(f · / √z), S.div_const _, by simp [o, neg_div], by simp [div_pow, z0.le, integral_div, hz, z0.ne'], fun x => ⟨?_, fun k => (s x).2 (div_ne_zero_iff.1 k).1⟩, ?_⟩
  --> x : ℝ  ⊢ (f x / √z) ^ 2 ≤ 1 / (2 * (hi - lo - 2 * w))
  · rw [div_pow, sq_sqrt z0.le]; gcongr; /-> ⊢ f x ^ 2 ≤ 1 -/ exact (s x).1
  --> ⊢ IL ℙ (fun x => deriv (fun x => f x / √z) x ^ 2) (2.02 / w / (hi - lo - 2 * w))
  refine (((a.il.add b.il).mul z⁻¹).mono (by fun_prop) (fun _ => sq_nonneg _) fun x => ?_).eq (fun _ => rfl) ?_
  --> x : ℝ  ⊢ deriv (fun x => f x / √z) x ^ 2 ≤ z⁻¹ * (a.d x ^ 2 + b.d x ^ 2)
  · rw [(((a.hd x).fun_sub (b.hd x)).div_const _).deriv, div_pow, sq_sqrt z0.le]
    --> ⊢ (a.d x - b.d x) ^ 2 / z ≤ z⁻¹ * (a.d x ^ 2 + b.d x ^ 2)
    linear_combination 2*mul_nonneg (a.d0 x) (b.d0 x)/z
  --> ⊢ z⁻¹ * (1.01 / w * 2 + 1.01 / w * 2) ≤ 2.02 / w / (hi - lo - 2 * w)
  · grw [← Z]; apply le_of_eq; field_simp; /-> ⊢ 1.01 * (1 + 1) = 2.02 -/ norm_num

def tr (b : Bool) (x : ℝ) := bif b then sin x else cos x
def tr' (b : Bool) (x : ℝ) := bif b then cos x else -sin x
lemma tr_d (b x) : HasDerivAt (tr b) (tr' b x) x := by cases b; exacts [hasDerivAt_cos x, hasDerivAt_sin x]
@[fun_prop] lemma tr_sm (b) : ContDiff ℝ (⊤:ℕ∞) (tr b) := by cases b; /-> ⊢ ContDiff ℝ (↑⊤) (tr false) -/ exacts [contDiff_cos, contDiff_sin]
section
variable {ι : Type} [Fintype ι] [DecidableEq ι]
lemma prod_d (f d : ι → ℝ → ℝ) (h : ∀ a x, HasDerivAt (f a) (d a x) x) (l : ι → Conf N →L[ℝ] ℝ) (u v) :
    fderiv ℝ (fun u => ∏ a, f a (l a u)) u v = ∑ a, l a v * d a (l a u) * ∏ b ∈ univ.erase a, f b (l b u) := by
  have := (HasFDerivAt.finset_prod (u := univ) fun a _ => (h a _).comp_hasFDerivAt u (l a).hasFDerivAt).fderiv
  --> this : fderiv ℝ (fun x => ∏ i, (f i ∘ ⇑(l i)) x) u = ∑ i, (∏ j ∈ univ.erase i, (f j ∘ ⇑(l j)) u) • d i ((l i) u) • l i
  simp only [Function.comp] at this; rw [this]; simp; congr! 1; /-> this : fderiv ℝ (fun x => ∏ x_1, f x_1 ((l x_1) x)) u = ∑ x, (∏ x ∈ univ.erase x, f x ((l x) u)) • d x ((l x) u) • l x;  x✝ : ι;  a✝ : x✝ ∈ univ  ⊢ (∏ x ∈ univ.erase x✝, f x ((l x) u)) * (d x✝ ((l x✝) u) * (l x✝) v) = (l x✝) v * d x✝ ((l x✝) u) * ∏ b ∈ univ.erase x✝, f b ((l b) u) -/ ring
lemma prod_at (a : ι) (d f : ι → ℝ) : d a * ∏ b ∈ univ.erase a, f b = ∏ b, if b = a then d b else f b := by
  rw [← mul_prod_erase _ _ (mem_univ a), if_pos rfl]; congr 1; /-> ⊢ ∏ b ∈ univ.erase a, f b = ∏ x ∈ univ.erase a, if x = a then d x else f x -/ exact prod_congr rfl fun b h => (if_neg (ne_of_mem_erase h)).symm
lemma sum_flags (f k : ι → Bool → ℝ) : ∑ S : ι → Bool, (∏ a, f a (S a)) * ∏ a, k a (S a) = ∏ a, (f a true * k a true + f a false * k a false) := by
  simp only [← prod_mul_distrib]; rw [← Fintype.prod_sum fun a b => f a b * k a b]; /-> ⊢ ∏ i, ∑ j, f i j * k i j = ∏ a, (f a true * k a true + f a false * k a false) -/ simp
def chi (θ : ι → ℝ) (S : ι → Bool) := ∏ a, tr (S a) (θ a)
lemma chi_one (θ : ι → ℝ) : ∑ S, chi θ S^2 = 1 := by
  simpa [← sq, tr, chi] using sum_flags (fun a b => tr b (θ a)) (fun a b => tr b (θ a))
lemma chi_bad (θ : ι → ℝ) (a) : ∑ S, chi θ S^2 * (bif S a then 1 else 0) = sin (θ a)^2 := by
  have := sum_flags (fun a b => tr b (θ a)^2) (fun c b => if c = a then (bif b then 1 else 0) else 1)
  --> this : (∑ S, (∏ a, tr (S a) (θ a) ^ 2) * ∏ a_1, if a_1 = a then bif S a_1 then 1 else 0 else 1) = ∏ a_1, ((tr true (θ a_1) ^ 2 * if a_1 = a then bif true then 1 else 0 else 1) + tr false (θ a_1) ^ 2 * if a_1 = a then bif false then 1 else 0 else 1)
  simp only [prod_pow, prod_ite_eq', mem_univ, if_true] at this
  --> this : (∑ x, (∏ x_1, tr (x x_1) (θ x_1)) ^ 2 * bif x a then 1 else 0) = …
  refine this.trans ?_; /-> ⊢ ∏ a_1, ((tr true (θ a_1) ^ 2 * if a_1 = a then bif true then 1 else 0 else 1) + tr false (θ a_1) ^ 2 * if a_1 = a then bif false then 1 else 0 else 1) = sin (θ a) ^ 2 -/ rw [prod_eq_single a] <;> simp +contextual [tr]
lemma ims (θ c : ι → ℝ) (p : ℝ) : ∑ S : ι → Bool, (p * chi θ S + ∑ a, c a * (tr' (S a) (θ a) * ∏ b ∈ univ.erase a, tr (S b) (θ b)))^2 = p^2 + ∑ a, c a^2 := by
  let f (o : Option ι) (b s) := if some b = o then tr' s (θ b) else tr s (θ b)
  have o (a b) : ∑ S : ι → Bool, (∏ i, f a i (S i)) * ∏ i, f b i (S i) = if a = b then 1 else 0 := by
    rw [sum_flags]; split_ifs with h
    --> h : a = b  ⊢ ∏ a_1, (f a a_1 true * f b a_1 true + f a a_1 false * f b a_1 false) = 1
    · subst h; refine prod_eq_one fun i _ => ?_
      --> i : ι;  x✝ : i ∈ univ  ⊢ f a i true * f a i true + f a i false * f a i false = 1
      simp only [f]; /-> ⊢ (((if some i = a then tr' true (θ i) else tr true (θ i)) * if some i = a then tr' true (θ i) else tr true (θ i)) + (if some i = a then tr' false (θ i) else tr false (θ i)) * if some i = a then tr' false (θ i) else tr false (θ i)) = 1 -/ split_ifs <;> simp [tr, tr', ← sq]
    --> h : ¬a = b  ⊢ ∏ a_1, (f a a_1 true * f b a_1 true + f a a_1 false * f b a_1 false) = 0
    obtain ⟨i, hi⟩ : ∃ i, some i = a ∨ some i = b := by cases a <;> cases b <;> simp at h ⊢
    apply prod_eq_zero (mem_univ i)
    --> ⊢ f a i true * f b i true + f a i false * f b i false = 0
    rcases hi with rfl | rfl <;> simp [f, h, Ne.symm h, tr, tr'] <;> ring
  have k (w : Option ι → ℝ) : ∑ S : ι → Bool, (∑ a, w a * ∏ i, f a i (S i))^2 = ∑ a, w a^2 := by
    simp only [sq, sum_mul_sum]; rw [← sum_comm_cycle]
    --> ⊢ ∑ x, ∑ y, ∑ z, (w x * ∏ i, f x i (z i)) * (w y * ∏ i, f y i (z i)) = ∑ x, w x * w x
    simp only [mul_mul_mul_comm (w _) (Finset.prod _ _) (w _), ← mul_sum, o, mul_ite, mul_zero, mul_one, sum_ite_eq, mem_univ, if_true]
  have e (S : ι → Bool) (a) := prod_at a (fun a => tr' (S a) (θ a)) (fun a => tr (S a) (θ a))
  --> e : ∀ (S : ι → Bool) (a : ι), tr' (S a) (θ a) * ∏ b ∈ univ.erase a, tr (S b) (θ b) = ∏ b, if b = a then tr' (S b) (θ b) else tr (S b) (θ b)
  simpa [e, f, chi] using k (·.elim p c)
variable {h w : ι → ℝ} (r : ∀ a, Ramp (h a) (w a)) (c : ι → Ix N → ℝ)
def cut (S : ι → Bool) (u : Conf N) := chi (fun a => (r a).an (lf (c a) u)) S
lemma cut_sm (S) : Sm (cut r c S) := contDiff_prod fun a _ => by fun_prop
@[fun_prop] lemma cut_c (S) : Continuous (cut r c S) := (cut_sm ..).continuous
lemma cut_neg (S u) : cut r c S (-u)^2 = cut r c S u^2 := by
  simp only [cut, chi, ← prod_pow]; congr! 1 with a; /-> a : ι;  a✝ : a ∈ univ  ⊢ tr (S a) ((r a).an ((lf (c a)) (-u))) ^ 2 = tr (S a) ((r a).an ((lf (c a)) u)) ^ 2 -/ cases S a <;> simp [tr, Ramp.an, Ramp.odd]
lemma cut_kd {ψ : Conf N → ℝ} (s : Sm ψ) (u) : ∑ S, kd (fun u => ψ u * cut r c S u) u = kd ψ u + ψ u^2 * ∑ a, (π^2/4*∑ e, c a e^2) * (r a).d (lf (c a) u)^2 := by
  have k (v) : ∑ S, fderiv ℝ (fun u => ψ u * cut r c S u) u v^2 = fderiv ℝ ψ u v^2 + ∑ a, (ψ u*(π/2)*lf (c a) v*(r a).d (lf (c a) u))^2 := by
    rw [← ims fun a => (r a).an (lf (c a) u)]; congr! 2 with S
    --> S : ι → Bool;  a✝ : S ∈ univ
    --> ⊢ … = (fderiv ℝ ψ u) v * chi (fun a => (r a).an ((lf (c a)) u)) S + ∑ a, ψ u * (π / 2) * (lf (c a)) v * (r a).d ((lf (c a)) u) * (tr' (S a) ((r a).an ((lf (c a)) u)) * ∏ b ∈ univ.erase a, tr (S b) ((r b).an ((lf (c b)) u)))
    have : fderiv ℝ (cut r c S) u v = _ := prod_d (fun a x => tr (S a) ((r a).an x)) (fun a x => tr' (S a) ((r a).an x)*(π/2*(r a).d x)) (fun a x => (tr_d _ _).comp x (((r a).hd x).const_mul _)) (fun a => lf (c a)) u v
    --> this : (fderiv ℝ (cut r c S) u) v = ∑ a, (lf (c a)) v * (tr' (S a) ((r a).an ((lf (c a)) u)) * (π / 2 * (r a).d ((lf (c a)) u))) * ∏ b ∈ univ.erase a, tr (S b) ((r b).an ((lf (c b)) u))
    rw [fderiv_fun_mul (s.differentiable (by simp) u) ((cut_sm r c S).differentiable (by simp) u), add_comm]
    --> ⊢ (cut r c S u • fderiv ℝ ψ u + ψ u • fderiv ℝ (cut r c S) u) v = …
    simp only [ContinuousLinearMap.add_apply, ContinuousLinearMap.smul_apply, this, smul_eq_mul, mul_sum]
    --> ⊢ cut r c S u * (fderiv ℝ ψ u) v + ∑ i, ψ u * ((lf (c i)) v * (tr' (S i) ((r i).an ((lf (c i)) u)) * (π / 2 * (r i).d ((lf (c i)) u))) * ∏ b ∈ univ.erase i, tr (S b) ((r b).an ((lf (c b)) u))) = …
    congr 1; /-> ⊢ cut r c S u * (fderiv ℝ ψ u) v = (fderiv ℝ ψ u) v * chi (fun a => (r a).an ((lf (c a)) u)) S -/ exact mul_comm _ _
    --> ⊢ ∑ i, ψ u * ((lf (c i)) v * (tr' (S i) ((r i).an ((lf (c i)) u)) * (π / 2 * (r i).d ((lf (c i)) u))) * ∏ b ∈ univ.erase i, tr (S b) ((r b).an ((lf (c b)) u))) = ∑ a, ψ u * (π / 2) * (lf (c a)) v * (r a).d ((lf (c a)) u) * (tr' (S a) ((r a).an ((lf (c a)) u)) * ∏ b ∈ univ.erase a, tr (S b) ((r b).an ((lf (c b)) u)))
    congr! 1; /-> x✝ : ι;  a✝ : x✝ ∈ univ  ⊢ ψ u * ((lf (c x✝)) v * (tr' (S x✝) ((r x✝).an ((lf (c x✝)) u)) * (π / 2 * (r x✝).d ((lf (c x✝)) u))) * ∏ b ∈ univ.erase x✝, tr (S b) ((r b).an ((lf (c b)) u))) = ψ u * (π / 2) * (lf (c x✝)) v * (r x✝).d ((lf (c x✝)) u) * (tr' (S x✝) ((r x✝).an ((lf (c x✝)) u)) * ∏ b ∈ univ.erase x✝, tr (S b) ((r b).an ((lf (c b)) u))) -/ ring
  unfold kd; rw [← sum_comm_cycle]
  --> ⊢ ∑ x, ∑ y, ∑ z, (fderiv ℝ (fun u => ψ u * cut r c z u) u) (ee x y) ^ 2 = ∑ i, ∑ k, (fderiv ℝ ψ u) (ee i k) ^ 2 + …
  simp only [k, sum_add_distrib, lf_ee, Fintype.sum_prod_type, mul_sum, sum_mul]; congr 1
  --> ⊢ ∑ x, ∑ x_1, ∑ x_2, (ψ u * (π / 2) * c x_2 (x, x_1) * (r x_2).d ((lf (c x_2)) u)) ^ 2 = ∑ x, ∑ x_1, ∑ i, ψ u ^ 2 * (π ^ 2 / 4 * c x (x_1, i) ^ 2 * (r x).d ((lf (c x)) u) ^ 2)
  rw [sum_comm_cycle]; congr! 3; /-> x✝² : ι;  a✝² : x✝² ∈ univ;  x✝¹ : Fin N;  a✝¹ : x✝¹ ∈ univ;  x✝ : Fin 2;  a✝ : x✝ ∈ univ  ⊢ (ψ u * (π / 2) * c x✝² (x✝¹, x✝) * (r x✝²).d ((lf (c x✝²)) u)) ^ 2 = ψ u ^ 2 * (π ^ 2 / 4 * c x✝² (x✝¹, x✝) ^ 2 * (r x✝²).d ((lf (c x✝²)) u) ^ 2) -/ ring
end
end WC
end

/-! ## From labelled particles to fermions -/
noncomputable section
namespace WC
open MeasureTheory ProbabilityTheory Real Finset
open scoped RealInnerProductSpace ENNReal NNReal
variable {N : ℕ}
lemma perm_int (p : Equiv.Perm (Fin N)) : MeasurePreserving (fun x : Conf N => x ∘ p) ∧ ∀ f : Conf N → ℝ, ∫ x : Conf N, f (x ∘ p) = ∫ x, f x := by
  have := (volume_measurePreserving_piCongrLeft (fun _ => Space) p).symm
  --> this : MeasurePreserving ⇑(MeasurableEquiv.piCongrLeft (fun x => Space) p).symm ℙ ℙ
  exact ⟨this, this.integral_comp'⟩
lemma coulomb_perm (n) (p : Equiv.Perm (Fin N)) (x : Conf N) : coulomb n (x ∘ p) = coulomb n x := by
  have e (f : Space → ℝ) : ∑ i, f (x (p i)) = ∑ i, f (x i) := Equiv.sum_comp p (f ∘ x)
  simp only [coulomb_eq, off_eq, Function.comp, e, sub_self, fun y => e (1/‖y-·‖), e fun y => ∑ j, 1/‖y-x j‖]
lemma kd_nn (f : Conf N → ℝ) (x) : 0 ≤ kd f x := by unfold kd; /-> ⊢ 0 ≤ ∑ i, ∑ k, (fderiv ℝ f x) (ee i k) ^ 2 -/ positivity
lemma sq_disj {ι} [Fintype ι] (f : ι → ℝ) (h : ∀ a b, f a ≠ 0 → f b ≠ 0 → b = a) : (∑ a, f a)^2 = ∑ a, f a^2 := by
  simp only [sq, sum_mul_sum]; congr! 1 with a
  --> a : ι;  a✝ : a ∈ univ  ⊢ ∑ j, f a * f j = f a * f a
  exact Fintype.sum_eq_single a fun b k => by have := h a b; /-> b : ι;  k : b ≠ a;  this : f a ≠ 0 → f b ≠ 0 → b = a  ⊢ f a * f b = 0 -/ grind
lemma fermi {n up} {E : ℝ} (C : ∀ ψ, IsState N up ψ → E ≤ energy (coulomb n) ψ) {φ : Conf N → ℝ} (S : Sm φ) (K : HasCompactSupport φ)
    (U : ∀ p : Equiv.Perm (Fin N), (∀ i, (p i).val < up ↔ i.val < up) → ∀ x, φ x ≠ 0 → φ (x ∘ p) ≠ 0 → p = 1) :
    E * ∫ x, φ x^2 ≤ 1/2 * (∫ x, kd φ x) + ∫ x, coulomb n x * φ x^2 := by
  classical
  have I := sq_int S.continuous K
  --> I : Integrable (fun x => φ x ^ 2) ℙ
  rcases (integral_nonneg (μ := volume) (f := (φ ·^2)) fun x => sq_nonneg (φ x)).eq_or_lt' with z | z
  --> z : ∫ (x : Conf N), φ x ^ 2 = 0
  · have := (integral_eq_zero_iff_of_nonneg (fun x => sq_nonneg (φ x)) I).1 z
    --> this : (fun x => φ x ^ 2) =ᵐ[ℙ] 0
    rw [z, integral_eq_zero_of_ae (f := fun x => coulomb n x * φ x^2) (this.mono fun x h => mul_eq_zero_of_right _ h)]
    --> ⊢ E * 0 ≤ (1 / 2 * ∫ (x : Conf N), kd φ x) + 0
    linarith [integral_nonneg (μ := volume) (f := kd φ) (kd_nn φ)]
  --> z : 0 < ∫ (x : Conf N), φ x ^ 2
  let G : Subgroup (Equiv.Perm (Fin N)) := ⟨⟨⟨{p | ∀ i, (p i).val < up ↔ i.val < up}, fun a b i => (a _).trans (b i)⟩, fun _ => Iff.rfl⟩, fun {p} a i => by simpa using (a (p⁻¹ i)).symm⟩
  let T (p : G) : Conf N ≃L[ℝ] Conf N := (LinearEquiv.funCongrLeft ℝ Space p.1).toContinuousLinearEquiv
  have G0 : 0 < Fintype.card G := Fintype.card_pos
  obtain ⟨c, hc⟩ : ∃ c : ℝ, c^2 = 1/(Fintype.card G * ∫ x, φ x^2) := ⟨_, sq_sqrt (by positivity)⟩
  let s (p : G) : ℝ := c * (Equiv.Perm.sign p.1 : ℤ)
  have s2 (p) : s p^2 = c^2 := by rcases Int.units_eq_one_or (Equiv.Perm.sign p.1) with h | h <;> simp [s, h]
  let f (p : G) (x : Conf N) := s p * φ (x ∘ p.1)
  have sf (p) : Sm (f p) := contDiff_const.mul (S.comp (T p).contDiff)
  have u (x p q) (a : f p x ≠ 0) (b : f q x ≠ 0) : q = p := by
    refine (inv_mul_eq_one.1 (Subtype.ext (U _ (p⁻¹*q).2 _ (right_ne_zero_of_mul a) ?_))).symm
    --> ⊢ φ ((x ∘ ⇑↑p) ∘ ⇑↑(p⁻¹ * q)) ≠ 0
    simpa [Function.comp_def] using right_ne_zero_of_mul b
  have u' (x v p q) (a : fderiv ℝ (f p) x v ≠ 0) (b : fderiv ℝ (f q) x v ≠ 0) : q = p := by
    have k (p) (a : fderiv ℝ (f p) x v ≠ 0) := HasDerivAt.eventually_ne (c := 0) (((sf p).differentiable (by simp) x).hasFDerivAt.hasLineDerivAt v) a
    --> k : ∀ (p : ↥G), (fderiv ℝ (f p) x) v ≠ 0 → ∀ᶠ (z : ℝ) in nhdsWithin 0 {0}ᶜ, f p (x + z • v) ≠ 0
    obtain ⟨t, a, b⟩ := ((k p a).and (k q b)).exists
    --> t : ℝ;  a : f p (x + t • v) ≠ 0;  b : f q (x + t • v) ≠ 0
    exact u _ _ _ a b
  have av {F k : Conf N → ℝ} (i : Integrable k) (e : ∀ x, F x = ∑ p : G, c^2 * k (x ∘ p.1)) : ∫ x, F x = (∫ x, k x) / ∫ x, φ x^2 := by
    simp only [e]
    --> ⊢ ∫ (x : Conf N), ∑ x_1, c ^ 2 * k (x ∘ ⇑↑x_1) = (∫ (x : Conf N), k x) / ∫ (x : Conf N), φ x ^ 2
    rw [integral_finset_sum _ fun (p : G) _ => by exact ((perm_int p.1).1.integrable_comp_of_integrable i).const_mul _]
    --> ⊢ ∑ i, ∫ (a : Conf N), c ^ 2 * k (a ∘ ⇑↑i) = (∫ (x : Conf N), k x) / ∫ (x : Conf N), φ x ^ 2
    simp only [integral_const_mul, (perm_int _).2, sum_const, card_univ, nsmul_eq_mul, hc]; /-> ⊢ ↑(Fintype.card ↥G) * (1 / (↑(Fintype.card ↥G) * ∫ (x : Conf N), φ x ^ 2) * ∫ (x : Conf N), k x) = … -/ field_simp
  let ψ (x) := ∑ p, f p x
  have p2 (x) : ψ x^2 = ∑ p : G, c^2 * φ (x ∘ p.1)^2 := by rw [sq_disj _ (u x)]; /-> ⊢ ∑ a, f a x ^ 2 = ∑ p, c ^ 2 * φ (x ∘ ⇑↑p) ^ 2 -/ simp only [f, mul_pow _ (φ _), s2]
  have : E ≤ 1/2 * (∫ x, kd ψ x) + ∫ x, coulomb n x * ψ x^2 := by
    refine C ψ ⟨.sum fun p _ => sf p, ?_, fun i j h k x => ?_, (av I p2).trans (div_self z.ne')⟩
    --> ⊢ HasCompactSupport ψ
    · rw [show ψ = ∑ p, f p by ext; /-> x✝ : Conf N  ⊢ ψ x✝ = (∑ p, f p) x✝ -/ simp [ψ]]
      --> ⊢ HasCompactSupport (∑ p, f p)
      exact sum_induction _ _ (fun _ _ => HasCompactSupport.add) .zero fun p _ => (K.comp_homeomorph (T p).toHomeomorph).mul_left
    --> i j : Fin N;  h : i ≠ j;  k : ↑i < up ↔ ↑j < up;  x : Fin N → Space
    --> ⊢ ψ (x ∘ ⇑(Equiv.swap i j)) = -ψ x
    let w : G := ⟨Equiv.swap i j, fun l => by rw [Equiv.swap_apply_def]; /-> l : Fin N  ⊢ ↑(if l = i then j else if l = j then i else l) < up ↔ ↑l < up -/ split_ifs with a b <;> simp only [*]⟩
    simp only [ψ, ← sum_neg_distrib]
    --> ⊢ ∑ p, f p (x ∘ ⇑(Equiv.swap i j)) = ∑ x_1, -f x_1 x
    refine Fintype.sum_equiv (Equiv.mulLeft w) _ _ fun p => ?_
    --> p : ↥G  ⊢ f p (x ∘ ⇑(Equiv.swap i j)) = -f ((Equiv.mulLeft w) p) x
    simp [f, s, w, h, Function.comp_def]
  rw [av (F := kd ψ) (kd_int S K) fun x => ?_, av (F := fun x => coulomb n x * ψ x^2) (coulomb_int n S.continuous K) fun x => ?_] at this
  --> this : E ≤ 1 / 2 * ((∫ (x : Conf N), kd φ x) / ∫ (x : Conf N), φ x ^ 2) + (∫ (x : Conf N), coulomb n x * φ x ^ 2) / ∫ (x : Conf N), φ x ^ 2
  · rw [← le_div_iff₀ z]; /-> ⊢ E ≤ ((1 / 2 * ∫ (x : Conf N), kd φ x) + …) / ∫ (x : Conf N), φ x ^ 2 -/ linear_combination this
  --> this : E ≤ 1 / 2 * ((∫ (x : Conf N), kd φ x) / ∫ (x : Conf N), φ x ^ 2) + …;  x : Conf N
  --> ⊢ coulomb n x * ψ x ^ 2 = ∑ p, c ^ 2 * (coulomb n (x ∘ ⇑↑p) * φ (x ∘ ⇑↑p) ^ 2)
  · simp only [p2, mul_sum, coulomb_perm]; congr! 1; /-> x✝ : ↥G;  a✝ : x✝ ∈ univ  ⊢ coulomb n x * (c ^ 2 * φ (x ∘ ⇑↑x✝) ^ 2) = c ^ 2 * (coulomb n x * φ (x ∘ ⇑↑x✝) ^ 2) -/ ring
  --> x : Conf N  ⊢ kd ψ x = ∑ p, c ^ 2 * kd φ (x ∘ ⇑↑p)
  simp only [kd, ψ, fderiv_fun_sum fun p _ => (sf p).differentiable (by simp) x, ContinuousLinearMap.sum_apply, sq_disj _ (u' x _), mul_sum]
  --> ⊢ ∑ x_1, ∑ x_2, ∑ a, (fderiv ℝ (f a) x) (ee x_1 x_2) ^ 2 = ∑ p, ∑ x_1, ∑ i, c ^ 2 * (fderiv ℝ φ (x ∘ ⇑↑p)) (ee x_1 i) ^ 2
  rw [sum_comm_cycle]; congr! 1 with p
  --> p : ↥G;  a✝ : p ∈ univ
  --> ⊢ ∑ x_1, ∑ y, (fderiv ℝ (f p) x) (ee x_1 y) ^ 2 = ∑ x_1, ∑ i, c ^ 2 * (fderiv ℝ φ (x ∘ ⇑↑p)) (ee x_1 i) ^ 2
  rw [← Equiv.sum_comp p.1]; congr! 2 with i _ k
  --> i : Fin N;  a✝¹ : i ∈ univ;  k : Fin 2;  a✝ : k ∈ univ
  --> ⊢ (fderiv ℝ (f p) x) (ee (↑p i) k) ^ 2 = c ^ 2 * (fderiv ℝ φ (x ∘ ⇑↑p)) (ee i k) ^ 2
  have d : fderiv ℝ (f p) x = _ := (((S.differentiable (by simp) _).hasFDerivAt.comp x (T p).hasFDerivAt).const_mul (s p)).fderiv
  --> d : fderiv ℝ (f p) x = s p • fderiv ℝ φ ((T p) x) ∘SL ↑(T p)
  have e : T p (ee (p.1 i) k) = ee i k := by funext j; /-> j : Fin N  ⊢ (T p) (ee (↑p i) k) j = ee i k j -/ simp [T, ee, Pi.single_apply]
  rw [d, ← s2 p, ← mul_pow, ← e]; /-> ⊢ (s p • fderiv ℝ φ ((T p) x) ∘SL ↑(T p)) (ee (↑p i) k) ^ 2 = (s p * (fderiv ℝ φ (x ∘ ⇑↑p)) ((T p) (ee (↑p i) k))) ^ 2 -/ rfl

def pick (b : Fin N → Bool) (p : Conf N × Conf N) : Conf N := fun i => bif b i then p.2 i else p.1 i
def swp (b : Fin N → Bool) : (Conf N × Conf N) →L[ℝ] Conf N × Conf N := LinearMap.toContinuousLinearMap
  { toFun p := (pick b p, pick b p.swap)
    map_add' p q := by ext i : 2 <;> cases h : b i <;> simp [pick, h]
    map_smul' p q := by ext i : 2 <;> cases h : b i <;> simp [pick, h] }
@[fun_prop] lemma pick_c (b : Fin N → Bool) : Continuous (pick b) := (swp b).continuous.fst
lemma swp_swp (b : Fin N → Bool) (p) : swp b (swp b p) = p := by ext i : 2 <;> cases h : b i <;> simp [swp, pick, h]
lemma swp_int (b : Fin N → Bool) {f : Conf N × Conf N → ℝ≥0∞} (m : Measurable f) (R) : ∫⁻ p, f p = ∫⁻ y, ∫⁻ x, f (swp b (x-R, y)) := by
  have : (volume : Measure (Conf N × Conf N)).IsAddHaarMeasure := Measure.prod.instIsAddHaarMeasure _ _
  have d : LinearMap.det (swp b).1 * LinearMap.det (swp b).1 = 1 := by
    rw [← map_mul, show (swp b).1 * (swp b).1 = 1 from LinearMap.ext (swp_swp b), map_one]
  have e : Measure.map (swp b) volume = volume := (Measure.map_linearMap_addHaar_eq_smul_addHaar volume (left_ne_zero_of_mul_eq_one d)).trans (by
    --> ⊢ ENNReal.ofReal |(LinearMap.det ↑(swp b))⁻¹| • ℙ = ℙ
    rcases mul_self_eq_one_iff.1 d with h | h <;> simp [h])
  conv_lhs => rw [← e, lintegral_map m (by fun_prop), Measure.volume_eq_prod, lintegral_prod_symm' _ (by fun_prop)]
  --> ⊢ ∫⁻ (y : Conf N) (x : Conf N), f ((swp b) (x, y)) = ∫⁻ (y : Conf N) (x : Conf N), f ((swp b) (x - R, y))
  congr 1; ext y; /-> y : Conf N  ⊢ ∫⁻ (x : Conf N), f ((swp b) (x, y)) = ∫⁻ (x : Conf N), f ((swp b) (x - R, y)) -/ exact (lintegral_sub_right_eq_self (fun x => f (swp b (x,y))) R).symm
lemma slices {n up} {E c : ℝ} (C : ∀ ψ, IsState N up ψ → E ≤ energy (coulomb n) ψ) (b : Fin N → Bool) (R : Conf N) (ok : Conf N → Prop)
    (B : ∀ d, ok d → ‖d‖ ≤ 140)
    (U : ∀ p : Equiv.Perm (Fin N), (∀ i, (p i).val < up ↔ i.val < up) → ∀ x, ok (x-R) → ok (x ∘ p-R) → p = 1)
    {F : Conf N → ℝ} (mF : Measurable F) (F0 : ∀ x, 0 ≤ F x) (hF : ∀ x, x.Injective → ok (x-R) → coulomb n x + c ≤ F x)
    {Ψ : Conf N × Conf N → ℝ} (S : Sm Ψ) (o : ∀ p, Ψ p ≠ 0 → ok (pick b p)) :
    .ofReal (E+c) * ∫⁻ p, .ofReal (Ψ p^2) ≤ ∫⁻ p, .ofReal (1/2*∑ i, ∑ k, fderiv ℝ Ψ p (swp b (ee i k, 0))^2 + Ψ p^2 * F (R+pick b p)) := by
  have c1 := S.continuous; have c2 := S.continuous_fderiv (by simp)
  --> c1 : Continuous Ψ;  c2 : Continuous (fderiv ℝ Ψ)
  rw [swp_int b (by fun_prop) R, swp_int b (by fun_prop) R, ← lintegral_const_mul' _ _ ENNReal.ofReal_ne_top]
  --> ⊢ ∫⁻ (a : Conf N), ENNReal.ofReal (E + c) * ∫⁻ (x : Conf N), ENNReal.ofReal (Ψ ((swp b) (x - R, a)) ^ 2) ≤ ∫⁻ (y : Conf N) (x : Conf N), ENNReal.ofReal (1 / 2 * ∑ i, ∑ k, (fderiv ℝ Ψ ((swp b) (x - R, y))) ((swp b) (ee i k, 0)) ^ 2 + Ψ ((swp b) (x - R, y)) ^ 2 * F (R + pick b ((swp b) (x - R, y))))
  refine lintegral_mono fun y => ?_
  --> y : Conf N
  --> ⊢ ENNReal.ofReal (E + c) * ∫⁻ (x : Conf N), ENNReal.ofReal (Ψ ((swp b) (x - R, y)) ^ 2) ≤ ∫⁻ (x : Conf N), …
  let φ (x) := Ψ (swp b (x-R, y))
  have e (x) : pick b (swp b (x,y)) = x := congrArg Prod.fst (swp_swp b (x,y))
  have k (x) (h : φ x ≠ 0) : ok (x-R) := e (x-R) ▸ o _ h
  have s : Sm φ := S.comp (by fun_prop)
  have K : HasCompactSupport φ := .of_support_subset_isCompact (isCompact_closedBall R 140) fun x h => mem_closedBall_iff_norm.2 (B _ (k x h))
  have d (x v) : fderiv ℝ Ψ (swp b (x-R,y)) (swp b (v,0)) = fderiv ℝ φ x v := by
    have : fderiv ℝ φ x = _ := ((S.differentiable (by simp) _).hasFDerivAt.comp x ((swp b).hasFDerivAt.comp x (((hasFDerivAt_id x).sub_const R).prodMk (hasFDerivAt_const y x)))).fderiv
    --> this : fderiv ℝ φ x = fderiv ℝ Ψ ((⇑(swp b) ∘ fun x => (id x - R, y)) x) ∘SL swp b ∘SL (ContinuousLinearMap.id ℝ (Conf N)).prod 0
    rw [this]; /-> ⊢ … = (fderiv ℝ Ψ ((⇑(swp b) ∘ fun x => (id x - R, y)) x) ∘SL swp b ∘SL (ContinuousLinearMap.id ℝ (Conf N)).prod 0) v -/ rfl
  have f := fermi C s K fun p h x a b => U p h x (k _ a) (k _ b)
  --> f : E * ∫ (x : Conf N), φ x ^ 2 ≤ (1 / 2 * ∫ (x : Conf N), kd φ x) + ∫ (x : Fin N → Space), coulomb n x * φ x ^ 2
  have i0 := sq_int s.continuous K; have i1 := (kd_int s K).const_mul (1/2); have i2 := coulomb_int n s.continuous K
  --> i0 : Integrable (fun x => φ x ^ 2) ℙ;  i1 : Integrable (fun x => 1 / 2 * kd φ x) ℙ
  --> i2 : Integrable (fun x => coulomb n x * φ x ^ 2) ℙ
  have i3 := (i1.fun_add i2).fun_add (i0.const_mul c)
  --> i3 : Integrable (fun i => 1 / 2 * kd φ i + coulomb n i * φ i ^ 2 + c * φ i ^ 2) ℙ
  have := integral_mono i3 i3.pos_part fun _ => le_max_left _ _
  --> this : ∫ (x : Conf N), 1 / 2 * kd φ x + coulomb n x * φ x ^ 2 + c * φ x ^ 2 ≤ ∫ (x : Conf N), max (1 / 2 * kd φ x + coulomb n x * φ x ^ 2 + c * φ x ^ 2) 0
  rw [integral_add (i1.fun_add i2) (i0.const_mul c), integral_add i1 i2, integral_const_mul, integral_const_mul] at this
  --> this : ((1 / 2 * ∫ (a : Conf N), kd φ a) + ∫ (a : Conf N), coulomb n a * φ a ^ 2) + c * ∫ (a : Conf N), φ a ^ 2 ≤ …
  simp only [d, e, add_sub_cancel]
  --> ⊢ … ≤ ∫⁻ (x : Conf N), ENNReal.ofReal (1 / 2 * ∑ x_1, ∑ x_2, (fderiv ℝ φ x) (ee x_1 x_2) ^ 2 + Ψ ((swp b) (x - R, y)) ^ 2 * F x)
  rw [← ofReal_integral_eq_lintegral_ofReal i0 (ae_of_all _ fun _ => sq_nonneg _), ← ENNReal.ofReal_mul' (by positivity)]
  --> ⊢ ENNReal.ofReal ((E + c) * ∫ (x : Conf N), φ x ^ 2) ≤ …
  refine le_trans (ENNReal.ofReal_le_ofReal (by linarith)) ((ofReal_integral_eq_lintegral_ofReal i3.pos_part (ae_of_all _ fun _ => le_max_right _ _)).trans_le (lintegral_mono_ae ?_))
  --> ⊢ ∀ᵐ (a : Conf N), ENNReal.ofReal (max (1 / 2 * kd φ a + coulomb n a * φ a ^ 2 + c * φ a ^ 2) 0) ≤ ENNReal.ofReal (1 / 2 * ∑ x, ∑ x_1, (fderiv ℝ φ a) (ee x x_1) ^ 2 + Ψ ((swp b) (a - R, y)) ^ 2 * F a)
  filter_upwards [ae_inj N] with x hx
  --> x : Conf N;  hx : Function.Injective x
  --> ⊢ ENNReal.ofReal (max (1 / 2 * kd φ x + coulomb n x * φ x ^ 2 + c * φ x ^ 2) 0) ≤ ENNReal.ofReal (1 / 2 * ∑ x_1, ∑ x_2, (fderiv ℝ φ x) (ee x_1 x_2) ^ 2 + Ψ ((swp b) (x - R, y)) ^ 2 * F x)
  refine ENNReal.ofReal_le_ofReal (max_le ?_ (by have := F0 x; /-> this : 0 ≤ F x  ⊢ 0 ≤ 1 / 2 * ∑ x_1, ∑ x_2, (fderiv ℝ φ x) (ee x_1 x_2) ^ 2 + Ψ ((swp b) (x - R, y)) ^ 2 * F x -/ positivity))
  --> ⊢ … + c * φ x ^ 2 ≤ … + Ψ ((swp b) (x - R, y)) ^ 2 * F x
  change _ ≤ 1/2*kd φ x + φ x^2*F x
  --> ⊢ 1 / 2 * kd φ x + coulomb n x * φ x ^ 2 + c * φ x ^ 2 ≤ 1 / 2 * kd φ x + φ x ^ 2 * F x
  by_cases h : φ x = 0
  --> h : φ x = 0
  · simp [h]
  --> h : ¬φ x = 0
  linear_combination φ x^2*hF x hx (k x h)

def lat (d : ℤ × ℤ) : Space := pt ![d.1, d.2]
lemma lat0 (d) : lat d 0 = d.1*76.18+d.2*38.09 := pt0 _
lemma lat1 (d) : lat d 1 = d.2*(38.09*√3) := pt1 _
lemma lat_sub (a b) : lat (a-b) = lat a - lat b := by unfold lat; rw [← pt_sub]; /-> ⊢ pt ![↑(a - b).1, ↑(a - b).2] = pt (![↑a.1, ↑a.2] - ![↑b.1, ↑b.2]) -/ simp
lemma hh_ge : 65.97 ≤ 38.09*√3 := by linarith [le_sqrt_of_sq_le (x := 1.732) (y := 3) (by norm_num)]
structure Ok (z : Fin N → ℤ × ℤ) (h : ℝ) (b : Fin N → Bool) (d : Conf N) : Prop where
  x : ∀ i, |d i 0| < bif b i then 38.09 else 76.18
  y : ∀ i, |d i 1| < 65.97
  f : ∀ i, b i = decide (h < |d i 1|)
  o : ∀ i j, b i = false → b j = false → z i - z j = (1,0) → |d i 0 - d j 0| < 76.18
lemma Ok.ord {z : Fin N → ℤ × ℤ} {h b x} (k : Ok z h b (x - lat ∘ z)) {i j} (e : b i = b j) (r : (z i).2 = (z j).2) (l : (z i).1 < (z j).1) : x i 0 < x j 0 := by
  have p := k.x i; have q := k.x j; have o := k.o j i
  --> p : |((x - lat ∘ z) i).ofLp 0| < bif b i then 38.09 else 76.18
  --> q : |((x - lat ∘ z) j).ofLp 0| < bif b j then 38.09 else 76.18
  --> o : b j = false → b i = false → z j - z i = (1, 0) → |((x - lat ∘ z) j).ofLp 0 - ((x - lat ∘ z) i).ofLp 0| < 76.18
  simp only [Pi.sub_apply, PiLp.sub_apply, Function.comp, lat0, e, r, abs_lt] at p q o
  --> p : (-bif b j then 38.09 else 76.18) < (x i).ofLp 0 - (↑(z i).1 * 76.18 + ↑(z j).2 * 38.09) ∧ (x i).ofLp 0 - (↑(z i).1 * 76.18 + ↑(z j).2 * 38.09) < bif b j then 38.09 else 76.18
  --> q : (-bif b j then 38.09 else 76.18) < (x j).ofLp 0 - (↑(z j).1 * 76.18 + ↑(z j).2 * 38.09) ∧ (x j).ofLp 0 - (↑(z j).1 * 76.18 + ↑(z j).2 * 38.09) < bif b j then 38.09 else 76.18
  --> o : b j = false → b j = false → z j - z i = (1, 0) → -76.18 < (x j).ofLp 0 - (↑(z j).1 * 76.18 + ↑(z j).2 * 38.09) - ((x i).ofLp 0 - (↑(z i).1 * 76.18 + ↑(z j).2 * 38.09)) ∧ (x j).ofLp 0 - (↑(z j).1 * 76.18 + ↑(z j).2 * 38.09) - ((x i).ofLp 0 - (↑(z i).1 * 76.18 + ↑(z j).2 * 38.09)) < 76.18
  obtain m | m : (z j).1 = (z i).1+1 ∨ (z i).1+2 ≤ (z j).1 := by omega
  all_goals have m' := m; rify at m'; cases c : b j <;> simp only [c, cond_true, cond_false] at p q
  --> m' : ↑(z j).1 = ↑(z i).1 + 1;  c : b j = false;  p : -76.18 < … ∧ … < 76.18
  --> q : -76.18 < … ∧ … < 76.18
  · linarith [(o c c (by ext <;> simp [r, m])).1]
  --> m' : ↑(z j).1 = ↑(z i).1 + 1;  c : b j = true;  p : -38.09 < … ∧ … < 38.09
  --> q : -38.09 < … ∧ … < 38.09
  all_goals linarith [p.2, q.1]
lemma Ok.uniq {z : Fin N → ℤ × ℤ} (zi : z.Injective) {h b x} (p : Equiv.Perm (Fin N)) (hp : ∀ i, (z (p i)).2 % 2 = (z i).2 % 2)
    (k : Ok z h b (x - lat ∘ z)) (l : Ok z h b (x ∘ p - lat ∘ z)) : p = 1 := by
  have r (i) : (z (p i)).2 = (z i).2 := by
    have a := k.y (p i); have b := l.y i
    --> k : Ok z h b✝ (x - lat ∘ z);  l : Ok z h b✝ (x ∘ ⇑p - lat ∘ z)
    --> a : |((x - lat ∘ z) (p i)).ofLp 1| < 65.97;  b : |((x ∘ ⇑p - lat ∘ z) i).ofLp 1| < 65.97
    simp only [Pi.sub_apply, PiLp.sub_apply, Function.comp, lat1, abs_lt] at a b
    --> a : -65.97 < (x (p i)).ofLp 1 - ↑(z (p i)).2 * (38.09 * √3) ∧ (x (p i)).ofLp 1 - ↑(z (p i)).2 * (38.09 * √3) < 65.97
    --> b : -65.97 < (x (p i)).ofLp 1 - ↑(z i).2 * (38.09 * √3) ∧ (x (p i)).ofLp 1 - ↑(z i).2 * (38.09 * √3) < 65.97
    by_contra c
    --> c : ¬(z (p i)).2 = (z i).2  ⊢ False
    obtain m | m : (z (p i)).2+2 ≤ (z i).2 ∨ (z i).2+2 ≤ (z (p i)).2 := by have := hp i; /-> this : (z (p i)).2 % 2 = (z i).2 % 2 -/ omega
    all_goals rify at m; nlinarith [hh_ge, a.1, a.2, b.1, b.2]
  have e (i) : b (p i) = b i := by rw [k.f (p i), l.f i]; /-> ⊢ decide (h < |((x - lat ∘ z) (p i)).ofLp 1|) = decide (h < |((x ∘ ⇑p - lat ∘ z) i).ofLp 1|) -/ simp [lat1, r]
  ext1 i; by_contra c
  --> i : Fin N;  c : ¬p i = 1 i  ⊢ False
  obtain ⟨i, hi, m⟩ := exists_min_image p.support (fun i => (z i).1) ⟨i, by simpa using c⟩
  --> c : ¬p i✝ = 1 i✝;  hi : i ∈ p.support;  m : ∀ x' ∈ p.support, (z i).1 ≤ (z x').1
  obtain ⟨i, rfl⟩ := p.surjective i
  --> hi : p i ∈ p.support;  m : ∀ x' ∈ p.support, (z (p i)).1 ≤ (z x').1
  have n : p i ≠ i := by simpa using hi
  have a := (m i (by simpa)).lt_of_ne fun h => n (zi (Prod.ext h (r i)))
  --> a : (z (p i)).1 < (z i).1
  have b := (m (p (p i)) (by simpa)).lt_of_ne' fun h => n (p.injective (zi (Prod.ext h (r _))))
  --> k : Ok z h b✝ (x - lat ∘ z);  l : Ok z h b✝ (x ∘ ⇑p - lat ∘ z);  e : ∀ (i : Fin N), b✝ (p i) = b✝ i
  --> b : (z (p i)).1 < (z (p (p i))).1
  exact (l.ord (e i) (r i) a).not_gt (k.ord (e _).symm (r _).symm b)
lemma Ok.norm {z : Fin N → ℤ × ℤ} {h b d} (k : Ok z h b d) (i) : ‖d i‖ ≤ 101 := by
  have a : |d i 0| ≤ 76.18 := (k.x i).le.trans (by cases b i <;> norm_num)
  apply le_of_sq_le_sq _ (by norm_num)
  --> ⊢ ‖d i‖ ^ 2 ≤ 101 ^ 2
  grw [nsq, ← sq_abs, ← sq_abs (d i 1), a, k.y i]; /-> ⊢ 76.18 ^ 2 + 65.97 ^ 2 ≤ 101 ^ 2 -/ norm_num
def zc {n} (c : Fin 2 → Fin n) : ℤ × ℤ := ((c 0 : ℕ), (c 1 : ℕ))
lemma zc_inj {n} : (zc (n := n)).Injective := fun a b h => by
  --> ⊢ a = b
  simpa [zc, funext_iff, Fin.ext_iff] using h
lemma lat_zc {n} (c : Fin 2 → Fin n) : lat (zc c) = pt (cc c) := by simp [lat, pt, zc, cc]
lemma sites {n m} (h : n = 2*m) : ∃ e : Fin (n^2) ≃ (Fin 2 → Fin n), ∀ i j : Fin (n^2), (i.val < n^2/2 ↔ j.val < n^2/2) → (zc (e i)).2 % 2 = (zc (e j)).2 % 2 := by
  let f (k : Fin n) : Fin n := ⟨if k < m then 2*k else 2*(k-m)+1, by split_ifs <;> omega⟩
  have b : f.Bijective := Finite.injective_iff_bijective.1 fun a b e => by
    --> a b : Fin n;  e : f a = f b  ⊢ a = b
    simp only [f, Fin.mk.injEq] at e; /-> e : (if ↑a < m then 2 * ↑a else 2 * (↑a - m) + 1) = if ↑b < m then 2 * ↑b else 2 * (↑b - m) + 1 -/ split_ifs at e <;> omega
  refine ⟨finFunctionFinEquiv.symm.trans (.piCongrRight fun _ => .ofBijective f b), fun i j k => ?_⟩
  --> i j : Fin (n ^ 2);  k : ↑i < n ^ 2 / 2 ↔ ↑j < n ^ 2 / 2
  --> ⊢ (zc ((finFunctionFinEquiv.symm.trans (Equiv.piCongrRight fun x => Equiv.ofBijective f b)) i)).2 % 2 = (zc ((finFunctionFinEquiv.symm.trans (Equiv.piCongrRight fun x => Equiv.ofBijective f b)) j)).2 % 2
  have n0 : 0 < n := Nat.pos_of_ne_zero fun h => by simpa [h] using i.2
  have q (i : Fin (n^2)) : (finFunctionFinEquiv.symm i 1).val < m ↔ i.val < n^2/2 := by
    rw [finFunctionFinEquiv_symm_apply_val, Fin.val_one, pow_one, Nat.mod_eq_of_lt (Nat.div_lt_of_lt_mul (i.2.trans_eq (sq n))), Nat.div_lt_iff_lt_mul n0]
    --> ⊢ ↑i < m * n ↔ ↑i < n ^ 2 / 2
    have : n^2 = 2*(m*n) := by rw [h]; /-> ⊢ (2 * m) ^ 2 = 2 * (m * (2 * m)) -/ ring
    omega
  rw [← q, ← q] at k
  --> k : ↑(finFunctionFinEquiv.symm i 1) < m ↔ ↑(finFunctionFinEquiv.symm j 1) < m
  change ((f (finFunctionFinEquiv.symm i 1)).val : ℤ) % 2 = (f (finFunctionFinEquiv.symm j 1)).val % 2
  simp only [f]; /-> ⊢ ↑(if ↑(finFunctionFinEquiv.symm i 1) < m then 2 * ↑(finFunctionFinEquiv.symm i 1) else 2 * (↑(finFunctionFinEquiv.symm i 1) - m) + 1) % 2 = ↑(if ↑(finFunctionFinEquiv.symm j 1) < m then 2 * ↑(finFunctionFinEquiv.symm j 1) else 2 * (↑(finFunctionFinEquiv.symm j 1) - m) + 1) % 2 -/ split_ifs <;> omega
end WC
end

/-! ## Lattice sums -/
noncomputable section
namespace WC
open MeasureTheory ProbabilityTheory Real Finset Numerics
open scoped RealInnerProductSpace ENNReal NNReal
variable {N : ℕ}
def phi (t w y : ℝ) := rexp (-t^2*max (|y|-w) 0^2)
lemma phi_nn (t w y) : 0 ≤ phi t w y := (exp_pos _).le
lemma phi_le {t w v y x : ℝ} (h : |x-y| ≤ v-w) : phi t w y ≤ phi t v x := by
  simp only [phi, neg_mul]; gcongr 5; /-> ⊢ |x| - v ≤ |y| - w -/ linarith [abs_sub_abs_le_abs_sub x y]
lemma phi_int {t w : ℝ} (ht : 0 < t) (hw : 0 ≤ w) : ∫ y, phi t w y = 2*w+√π/t := by
  have e : ∫ y in Set.Ioi w, rexp (-t^2*max (y-w) 0^2) = √π/t/2 := by
    rw [← (measurePreserving_add_right volume w).setIntegral_preimage_emb (measurableEmbedding_addRight _), Set.preimage_add_const_Ioi, sub_self, setIntegral_congr_fun (g := fun y => rexp (-t^2*y^2)) measurableSet_Ioi fun y (h : 0 < y) => by simp [h.le], integral_gaussian_Ioi, sqrt_div pi_pos.le, sqrt_sq ht.le]
  unfold phi
  --> ⊢ ∫ (y : ℝ), rexp (-t ^ 2 * max (|y| - w) 0 ^ 2) = 2 * w + √π / t
  rw [integral_comp_abs (f := fun y => rexp (-t^2*max (y-w) 0^2)), ← intervalIntegral.integral_interval_add_Ioi' (b := w) (Continuous.intervalIntegrable (by fun_prop) _ _) (.of_integral_ne_zero (e.trans_ne (by positivity))), e, intervalIntegral.integral_congr (g := fun _ => 1) fun y h => by rw [Set.uIcc_of_le hw] at h; /-> y : ℝ;  h : y ∈ Set.Icc 0 w  ⊢ rexp (-t ^ 2 * max (y - w) 0 ^ 2) = (fun x => 1) y -/ simp [h.2]]
  --> ⊢ 2 * ((∫ (x : ℝ) in 0..w, 1) + √π / t / 2) = 2 * w + √π / t
  simp; /-> ⊢ 2 * (w + √π / t / 2) = 2 * w + √π / t -/ ring
lemma phi_sum {t w h : ℝ} (ht : 0 < t) (hw : 0 ≤ w) (h0 : 0 < h) (x : ℝ) (s : Finset ℤ) : ∑ k ∈ s, phi t w (k*h+x) ≤ 1+(2*w+√π/t)/h := by
  have e := phi_int (w := w+h/2) ht (by positivity)
  --> e : ∫ (y : ℝ), phi t (w + h / 2) y = 2 * (w + h / 2) + √π / t
  have I := Integrable.of_integral_ne_zero (e.trans_ne (by positivity))
  --> I : Integrable (phi t (w + h / 2)) ℙ
  have S := hasSum_integral_iUnion (fun _ => measurableSet_Ioc) (Set.pairwise_disjoint_Ioc_add_zsmul (x-h/2) h) I.integrableOn
  --> S : HasSum (fun n => ∫ (x : ℝ) in Set.Ioc (x - h / 2 + n • h) (x - h / 2 + (n + 1) • h), phi t (w + h / 2) x) (∫ (x : ℝ) in ⋃ n, Set.Ioc (x - h / 2 + n • h) (x - h / 2 + (n + 1) • h), phi t (w + h / 2) x)
  rw [iUnion_Ioc_add_zsmul h0, setIntegral_univ, e] at S
  --> S : HasSum … (2 * (w + h / 2) + √π / t)
  apply le_of_mul_le_mul_left _ h0
  --> ⊢ h * ∑ k ∈ s, phi t w (↑k * h + x) ≤ h * (1 + (2 * w + √π / t) / h)
  rw [mul_sum]
  --> ⊢ ∑ i ∈ s, h * phi t w (↑i * h + x) ≤ h * (1 + (2 * w + √π / t) / h)
  refine (sum_le_sum fun k _ => ?_).trans ((sum_le_hasSum s (fun _ _ => integral_nonneg (phi_nn _ _)) S).trans_eq (by field_simp; /-> ⊢ (2 * w + h) * t + √π = h * t + (2 * w * t + √π) -/ ring))
  --> k : ℤ;  x✝ : k ∈ s
  --> ⊢ h * phi t w (↑k * h + x) ≤ ∫ (x : ℝ) in Set.Ioc (x - h / 2 + k • h) (x - h / 2 + (k + 1) • h), phi t (w + h / 2) x
  simp only [zsmul_eq_mul]; push_cast
  --> ⊢ h * phi t w (↑k * h + x) ≤ ∫ (x : ℝ) in Set.Ioc (x - h / 2 + ↑k * h) (x - h / 2 + (↑k + 1) * h), phi t (w + h / 2) x
  refine le_trans ?_ (setIntegral_ge_of_const_le_real (c := phi t w (k*h+x)) measurableSet_Ioc (by simp) (fun y k => phi_le (abs_le.2 ⟨by linarith [k.1], by linarith [k.2]⟩)) I.integrableOn)
  --> ⊢ h * phi t w (↑k * h + x) ≤ phi t w (↑k * h + x) * ℙ.real (Set.Ioc (x - h / 2 + ↑k * h) (x - h / 2 + (↑k + 1) * h))
  rw [volume_real_Ioc_of_le (by linarith)]; /-> ⊢ h * phi t w (↑k * h + x) ≤ phi t w (↑k * h + x) * (x - h / 2 + (↑k + 1) * h - (x - h / 2 + ↑k * h)) -/ linarith
def env (t u v : ℝ) (R : Space) := phi t u (R 0) * phi t v (R 1)
lemma env_nn (t u v R) : 0 ≤ env t u v R := mul_nonneg (phi_nn ..) (phi_nn ..)
lemma env0 (t R) : env t 0 0 R = g t R := by simp [env, phi, g, nsq, ← exp_add]; /-> ⊢ -(t ^ 2 * R.ofLp 0 ^ 2) + -(t ^ 2 * R.ofLp 1 ^ 2) = -(t ^ 2 * (R.ofLp 0 ^ 2 + R.ofLp 1 ^ 2)) -/ ring
lemma g_env {t u v} {R w : Space} (a : |w 0| ≤ u) (b : |w 1| ≤ v) : g t (R+w) ≤ env t u v R := by
  rw [← env0]; /-> ⊢ env t 0 0 (R + w) ≤ env t u v R -/ exact mul_le_mul (phi_le (by simpa)) (phi_le (by simpa)) (phi_nn ..) (phi_nn ..)
def SL (f : ℤ × ℤ → ℝ) (c : ℝ) := ∀ s, ∑ d ∈ s, f d ≤ c
lemma env_sum {t u v} (ht : 0 < t) (hu : 0 ≤ u) (hv : 0 ≤ v) : SL (fun d => env t u v (lat d)) (LS t u v) := fun s => by
  --> ⊢ ∑ d ∈ s, (fun d => env t u v (lat d)) d ≤ LS t u v
  refine (sum_le_sum_of_subset_of_nonneg subset_product fun _ _ _ => env_nn ..).trans ?_
  --> ⊢ ∑ i ∈ image Prod.fst s ×ˢ image Prod.snd s, env t u v (lat i) ≤ LS t u v
  simp only [sum_product_right, env, lat0, lat1, ← sum_mul, LS]
  --> ⊢ ∑ x ∈ image Prod.snd s, (∑ i ∈ image Prod.fst s, phi t u (↑i * 76.18 + ↑x * 38.09)) * phi t v (↑x * (38.09 * √3)) ≤ (1 + (2 * u + √π / t) / 76.18) * (1 + (2 * v + √π / t) / (38.09 * √3))
  refine le_trans ?_ (mul_le_mul_of_nonneg_left (phi_sum ht hv (by positivity) 0 (s.image Prod.snd)) (by positivity))
  --> ⊢ … ≤ (1 + (2 * u + √π / t) / 76.18) * ∑ k ∈ image Prod.snd s, phi t v (↑k * (38.09 * √3) + 0)
  simp only [mul_sum, add_zero]
  --> ⊢ … ≤ ∑ i ∈ image Prod.snd s, (1 + (2 * u + √π / t) / 76.18) * phi t v (↑i * (38.09 * √3))
  exact sum_le_sum fun _ _ => mul_le_mul_of_nonneg_right (phi_sum ht hu (by norm_num) _ _) (phi_nn ..)
lemma SL.row {f c} (h : SL f c) {z : Fin N → ℤ × ℤ} (zi : z.Injective) (i) : ∑ j, f (z i - z j) ≤ c :=
  (sum_image fun _ _ _ _ e => zi (sub_right_injective e)).symm.trans_le (h _)
lemma SL.all {f c} (h : SL f c) {z : Fin N → ℤ × ℤ} (zi : z.Injective) : ∑ i, ∑ j, f (z i - z j) ≤ N*c :=
  (sum_le_sum fun i _ => h.row zi i).trans (by simp)
lemma g_add (t R w) : g t (R+w) = g t R * rexp (-(2*t^2*⟪R,w⟫+t^2*‖w‖^2)) := by
  simp only [g, ← exp_add, norm_add_sq_real]; /-> ⊢ rexp (-t ^ 2 * (‖R‖ ^ 2 + 2 * ⟪R, w⟫ + ‖w‖ ^ 2)) = rexp (-t ^ 2 * ‖R‖ ^ 2 + -…) -/ ring_nf
lemma taylor {t W : ℝ} (ht : 0 < t) (h : t*W ≤ 1/4) (R) {w : Space} (hw : ‖w‖ ≤ W) : |g t (R+w) - g t R + 2*t^2*g t R*⟪R,w⟫| ≤ 6*(t*W)^2*g (t/2) R := by
  have W0 := (norm_nonneg _).trans hw
  --> W0 : 0 ≤ W
  have g0 := g_pos t R
  --> g0 : 0 < g t R
  rw [g_add]; generalize hz : -(2*t^2*⟪R,w⟫+t^2*‖w‖^2) = z
  --> z : ℝ;  hz : -(2 * t ^ 2 * ⟪R, w⟫ + t ^ 2 * ‖w‖ ^ 2) = z
  --> ⊢ |g t R * rexp z - g t R + 2 * t ^ 2 * g t R * ⟪R, w⟫| ≤ 6 * (t * W) ^ 2 * g (t / 2) R
  have a : |z| ≤ t*W*(2*t*‖R‖+1/4) := by
    grw [← hz, abs_neg, abs_add_le, abs_mul, abs_real_inner_le_norm, abs_of_nonneg (by positivity), abs_of_nonneg (by positivity), hw, ← h]; /-> ⊢ 2 * t ^ 2 * (‖R‖ * W) + t ^ 2 * W ^ 2 ≤ t * W * (2 * t * ‖R‖ + t * W) -/ linarith
  have b : |rexp z - (1+z)| ≤ |z|^2*rexp |z| := by
    have := Complex.norm_exp_sub_sum_le_norm_mul_exp z 2
    --> this : ‖Complex.exp ↑z - ∑ m ∈ range 2, ↑z ^ m / ↑m.factorial‖ ≤ ‖↑z‖ ^ 2 * rexp ‖↑z‖
    simp [sum_range_succ] at this; rw [sq_abs]; /-> this : ‖Complex.exp ↑z - (1 + ↑z)‖ ≤ z ^ 2 * rexp |z|  ⊢ |rexp z - (1 + z)| ≤ z ^ 2 * rexp |z| -/ exact_mod_cast this
  have c : |z| ≤ (t*‖R‖)^2/4+5/16 := by grw [a, h]; /-> ⊢ 1 / 4 * (2 * t * ‖R‖ + 1 / 4) ≤ (t * ‖R‖) ^ 2 / 4 + 5 / 16 -/ linarith [sq_nonneg (t*‖R‖-1)]
  have d : (2*t*‖R‖+1/4)^2 ≤ 4*rexp ((t*‖R‖)^2/2) := by
    linarith [quadratic_le_exp_of_nonneg (x := (t*‖R‖)^2/2) (by positivity), sq_nonneg (t*‖R‖-1), sq_nonneg ((t*‖R‖)^2-5/2)]
  have e : rexp (5/16) ≤ 3/2 := (exp_bound_div_one_sub_of_interval (by norm_num) (by norm_num)).trans (by norm_num)
  have f : g (t/2) R = g t R * rexp ((t*‖R‖)^2/2) * rexp ((t*‖R‖)^2/4) := by simp only [g, ← exp_add]; /-> ⊢ rexp (-(t / 2) ^ 2 * ‖R‖ ^ 2) = rexp (-t ^ 2 * ‖R‖ ^ 2 + (t * ‖R‖) ^ 2 / 2 + (t * ‖R‖) ^ 2 / 4) -/ ring_nf
  have k : g t R ≤ g (t/2) R := by simp only [g, exp_le_exp]; /-> ⊢ -t ^ 2 * ‖R‖ ^ 2 ≤ -(t / 2) ^ 2 * ‖R‖ ^ 2 -/ linarith [sq_nonneg (t*‖R‖)]
  grw [exp_le_exp.2 c, a, mul_pow (t*W), d, exp_add, e, ← le_abs_self] at b
  --> b : rexp z - (1 + z) ≤ (t * W) ^ 2 * (4 * rexp ((t * ‖R‖) ^ 2 / 2)) * (rexp ((t * ‖R‖) ^ 2 / 4) * (3 / 2))
  have l : t^2*‖w‖^2*g t R ≤ t^2*W^2*g (t/2) R := by gcongr
  have m : 0 ≤ t^2*‖w‖^2*g t R := by positivity
  rw [abs_le]; constructor
  --> ⊢ -(6 * (t * W) ^ 2 * g (t / 2) R) ≤ g t R * rexp z - g t R + 2 * t ^ 2 * g t R * ⟪R, w⟫
  · linear_combination g t R*(add_one_le_exp z + hz)+6*l+5*m
  --> ⊢ g t R * rexp z - g t R + 2 * t ^ 2 * g t R * ⟪R, w⟫ ≤ 6 * (t * W) ^ 2 * g (t / 2) R
  · rw [f]; /-> ⊢ … ≤ 6 * (t * W) ^ 2 * (g t R * rexp ((t * ‖R‖) ^ 2 / 2) * rexp ((t * ‖R‖) ^ 2 / 4)) -/ linear_combination g t R*(b-hz)+m
lemma transport {n} (e : Fin N ≃ (Fin 2 → Fin n)) {x : Conf N} (hx : ∀ i, ‖x i - lat (zc (e i))‖ ≤ 140) {t : ℝ} (ht : 0 < t) (h : t*1120 ≤ 1) : Et n x t ≤ N*10000000000 := by
  obtain ⟨Φ, c, p⟩ := feature ht
  --> Φ : Space → ↥HH;  c : Continuous Φ;  p : ∀ (x y : Space), ⟪Φ x, Φ y⟫ = g t (x - y)
  have a := feat_norm n x c p 1
  --> a : ‖∑ i, Φ (x i) - 1 • ∫ (τ : Fin 2 → ℝ) in box n, Φ (pt τ)‖ ^ 2 = SS t x - 2 * 1 * ∑ i, Bt n t (x i) + 1 ^ 2 * BB n t
  have b : ‖∫ τ in box 1, (∑ i, Φ (x i) - ∑ c : Fin 2 → Fin n, Φ (pt (cc c+τ)))‖ ≤ √(N*10000000000) * volume.real (box 1) := by
    refine norm_setIntegral_le_of_norm_le_const measure_Icc_lt_top fun τ hτ => le_sqrt_of_sq_le ?_
    --> τ : Fin 2 → ℝ;  hτ : τ ∈ box 1  ⊢ ‖∑ i, Φ (x i) - ∑ c, Φ (pt (cc c + τ))‖ ^ 2 ≤ ↑N * 10000000000
    rw [← e.sum_comp, ← sum_sub_distrib, ← real_inner_self_eq_norm_sq, sum_inner]
    --> ⊢ ∑ i, ⟪Φ (x i) - Φ (pt (cc (e i) + τ)), ∑ x_1, (Φ (x x_1) - Φ (pt (cc (e x_1) + τ)))⟫ ≤ ↑N * 10000000000
    trans 24*(t*280)^2*∑ i, ∑ j, env (t/2) 0 0 (lat (zc (e i) - zc (e j)))
    --> ⊢ … ≤ 24 * (t * 280) ^ 2 * ∑ i, ∑ j, env (t / 2) 0 0 (lat (zc (e i) - zc (e j)))
    · simp only [inner_sum, mul_sum]; gcongr 2 with i _ j
      --> i : Fin N;  a✝¹ : i ∈ univ;  j : Fin N;  a✝ : j ∈ univ
      --> ⊢ ⟪Φ (x i) - Φ (pt (cc (e i) + τ)), Φ (x j) - Φ (pt (cc (e j) + τ))⟫ ≤ 24 * (t * 280) ^ 2 * …
      simp only [inner_sub_left, inner_sub_right, p, env0, lat_sub]
      --> ⊢ g t (x i - x j) - g t (pt (cc (e i) + τ) - x j) - (g t (x i - pt (cc (e j) + τ)) - g t (pt (cc (e i) + τ) - pt (cc (e j) + τ))) ≤ 24 * (t * 280) ^ 2 * g (t / 2) (lat (zc (e i)) - lat (zc (e j)))
      have hy (i) : ‖pt (cc (e i)+τ) - lat (zc (e i))‖ ≤ 140 := by simpa [pt_add, lat_zc] using pt_le hτ
      have T {x y} (a : ‖x - lat (zc (e i))‖ ≤ 140) (b : ‖y - lat (zc (e j))‖ ≤ 140) := abs_le.1 (taylor ht (by linarith) (lat (zc (e i)) - lat (zc (e j))) (norm_sub_le_of_le a b))
      simp only [show ∀ a b x y : Space, a-b+(x-a-(y-b)) = x-y by intros; abel, inner_sub_right] at T
      linear_combination (T (hx i) (hx j)).2 + (T (hy i) (hy j)).2 + (T (hx i) (hy j)).1 + (T (hy i) (hx j)).1
    --> ⊢ 24 * (t * 280) ^ 2 * ∑ i, ∑ j, env (t / 2) 0 0 (lat (zc (e i) - zc (e j))) ≤ ↑N * 10000000000
    refine (mul_le_mul_of_nonneg_left ((env_sum (half_pos ht) le_rfl le_rfl).all (zc_inj.comp e.injective)) (by positivity)).trans ?_
    --> ⊢ 24 * (t * 280) ^ 2 * (↑N * LS (t / 2) 0 0) ≤ ↑N * 10000000000
    calc _ = N*(24*280^2*(t+2*√π/76.18)*(t+2*√π/(38.09*√3))) := by unfold LS; field_simp; /-> ⊢ ↑N * (t * 76.18 + 2 * (t * 0 + √π)) * (t * 38.09 * √3 + 2 * (t * 0 + √π)) = ↑N * (t * 76.18 + 2 * √π) * (t * 38.09 * √3 + 2 * √π) -/ ring
      _ ≤ _ := by
        gcongr 1
        --> ⊢ 24 * 280 ^ 2 * (t + 2 * √π / 76.18) * (t + 2 * √π / (38.09 * √3)) ≤ 10000000000
        grw [show t ≤ 1 by linarith, show √π ≤ 2 by rw [sqrt_le_left (by simp)]; linarith [pi_le_four], ← hh_ge]
        --> ⊢ 24 * 280 ^ 2 * (1 + 2 * 2 / 76.18) * (t + 2 * √π / 65.97) ≤ 10000000000
        grw [show t ≤ 1 by linarith, show √π ≤ 2 by rw [sqrt_le_left (by simp)]; linarith [pi_le_four]]; /-> ⊢ 24 * 280 ^ 2 * (1 + 2 * 2 / 76.18) * (1 + 2 * 2 / 65.97) ≤ 10000000000 -/ norm_num
  rw [integral_sub continuous_const.integrableOn_Icc (Continuous.integrableOn_Icc (by fun_prop)), ← cells (f := fun τ => Φ (pt τ)) (by fun_prop), setIntegral_const, vol_box, Nat.cast_one, one_pow, mul_one, one_smul, le_sqrt (norm_nonneg _) (by positivity)] at b
  --> b : ‖∑ i, Φ (x i) - ∫ (τ : Fin 2 → ℝ) in box n, Φ (pt τ)‖ ^ 2 ≤ ↑N * 10000000000
  rw [one_smul] at a; rw [Et, So_eq]; /-> a : ‖∑ i, Φ (x i) - …‖ ^ 2 = …  ⊢ SS t x - ↑N - 2 * ∑ i, Bt n t (x i) + BB n t ≤ ↑N * 10000000000 -/ linarith [N.cast_nonneg (α := ℝ)]
def FF (s : ℝ) (x : Conf N) := ∫ t in Set.Ioi s, So t x
lemma short {s η : ℝ} (hs : 0 < s) (h : s*1120 ≤ 1) (hη : η < 1) : ∀ᶠ n : ℕ in .atTop, ∀ (e : Fin (n^2) ≃ (Fin 2 → Fin n)) (x : Conf (n^2)), x.Injective → (∀ i, ‖x i - lat (zc (e i))‖ ≤ 140) →
    coulomb n x + n^2*((2*η-1)*bb/s-10000000000*s)/√π ≤ FF s x/√π := by
  filter_upwards [bulk hs hη] with n B e x hx k
  --> n : ℕ
  --> B : ∀ t ≥ s, ∀ (d : (Fin 2 → Fin n) → Space), (∀ (c : Fin 2 → Fin n), ‖d c‖ ≤ 140) → η * ↑n ^ 2 * (bb / t ^ 2) ≤ ∑ c, Bt n t (pt (cc c) + d c)
  --> e : Fin (n ^ 2) ≃ (Fin 2 → Fin n);  x : Conf (n ^ 2);  hx : Function.Injective x
  --> k : ∀ (i : Fin (n ^ 2)), ‖x i - lat (zc (e i))‖ ≤ 140
  obtain ⟨I, E⟩ := coulomb_rep n hx
  --> I : IntegrableOn (Et n x) (Set.Ioi 0) ℙ;  E : √π * coulomb n x = ∫ (t : ℝ) in Set.Ioi 0, Et n x t
  rw [splitI I le_rfl hs.le] at E
  --> E : √π * coulomb n x = (∫ (t : ℝ) in 0..s, Et n x t) + ∫ (t : ℝ) in Set.Ioi s, Et n x t
  have h1 := intervalIntegral.integral_mono_on_of_le_Ioo hs.le (Et_ii n x _ _) intervalIntegrable_const fun t ht => transport e k ht.1 (by linarith [ht.2])
  --> h1 : ∫ (u : ℝ) in 0..s, Et n x u ≤ ∫ (u : ℝ) in 0..s, ↑(n ^ 2) * 10000000000
  have K := isq' hs ((2*η-1)*n^2*bb)
  --> K : IntegrableOn (fun t => (2 * η - 1) * ↑n ^ 2 * bb / t ^ 2) (Set.Ioi s) ℙ ∧ ∫ (t : ℝ) in Set.Ioi s, (2 * η - 1) * ↑n ^ 2 * bb / t ^ 2 = (2 * η - 1) * ↑n ^ 2 * bb / s
  have S := IntegrableOn.mono_set (So_int hx) (Set.Ioi_subset_Ioi hs.le)
  --> S : IntegrableOn (fun t => So t x) (Set.Ioi s) ℙ
  have h3 := setIntegral_mono_on (I.mono_set (Set.Ioi_subset_Ioi hs.le)) (S.sub K.1) measurableSet_Ioi fun t ht => by
    --> t : ℝ;  ht : t ∈ Set.Ioi s
    --> ⊢ Et n x t ≤ ((fun t => So t x) - fun t => (2 * η - 1) * ↑n ^ 2 * bb / t ^ 2) t
    have a := B t (le_of_lt ht) _ fun c => k (e.symm c)
    --> a : η * ↑n ^ 2 * (bb / t ^ 2) ≤ ∑ c, Bt n t (pt (cc c) + (x (e.symm c) - lat (zc (e (e.symm c)))))
    simp only [← e.sum_comp, e.symm_apply_apply, lat_zc, add_sub_cancel] at a
    --> a : η * ↑n ^ 2 * (bb / t ^ 2) ≤ ∑ x_1, Bt n t (x x_1)
    have b : BB n t ≤ _ := box_le (by fun_prop) (fun τ => Bt_le (hs.trans ht) n (pt τ)) n
    --> b : BB n t ≤ ↑n ^ 2 * (bb / t ^ 2)
    simp only [Et, Pi.sub_apply]; /-> ⊢ So t x - 2 * ∑ i, Bt n t (x i) + BB n t ≤ So t x - (2 * η - 1) * ↑n ^ 2 * bb / t ^ 2 -/ linear_combination 2*a+b
  --> h3 : ∫ (x_1 : ℝ) in Set.Ioi s, Et n x x_1 ≤ ∫ (x_1 : ℝ) in Set.Ioi s, ((fun t => So t x) - fun t => (2 * η - 1) * ↑n ^ 2 * bb / t ^ 2) x_1
  rw [integral_sub' S K.1, K.2] at h3
  --> h3 : ∫ (x_1 : ℝ) in Set.Ioi s, Et n x x_1 ≤ (∫ (a : ℝ) in Set.Ioi s, So a x) - (2 * η - 1) * ↑n ^ 2 * bb / s
  rw [intervalIntegral.integral_const, smul_eq_mul, Nat.cast_pow] at h1
  --> h1 : ∫ (u : ℝ) in 0..s, Et n x u ≤ (s - 0) * (↑n ^ 2 * 10000000000)
  rw [show coulomb n x = √π * coulomb n x / √π by field_simp, E, FF]
  --> ⊢ ((∫ (t : ℝ) in 0..s, Et n x t) + ∫ (t : ℝ) in Set.Ioi s, Et n x t) / √π + … ≤ (∫ (t : ℝ) in Set.Ioi s, So t x) / √π
  linear_combination (h1+h3)/√π

def tf (a : ℝ) (n : ℤ) := rexp (-π*a*n^2)
lemma theta0 {a : ℝ} (ha : 0 < a) : ∃ s, HasSum (tf a) s ∧ th0 a 0 ≤ s ∧ s ≤ th0 a 1 := by
  have G := (hasSum_geometric_of_lt_one (exp_pos (-π*a)).le (by simp; positivity)).mul_left (rexp (-π*a*64))
  --> G : HasSum (fun i => rexp (-π * a * 64) * rexp (-π * a) ^ i) (rexp (-π * a * 64) * (1 - rexp (-π * a))⁻¹)
  have l (n : ℕ) : tf a (n+8:ℕ) ≤ rexp (-π*a*64)*rexp (-π*a)^n := by
    rw [← exp_nat_mul, ← exp_add, tf, exp_le_exp]; push_cast
    --> ⊢ -π * a * (↑n + 8) ^ 2 ≤ -π * a * 64 + ↑n * (-π * a)
    linarith [show 0 ≤ π*a*(n^2+15*n) by positivity]
  obtain ⟨s, S⟩ := G.summable.of_nonneg_of_le (fun _ => (exp_pos _).le) l
  --> s : ℝ;  S : HasSum (fun x => rexp (-π * a * ↑↑(x + 8) ^ 2)) s
  have T := (hasSum_nat_add_iff (f := fun n : ℕ => tf a n) 8).1 S
  --> T : HasSum (fun n => tf a ↑n) (s + ∑ i ∈ range 8, tf a ↑i)
  have T' := T.congr_fun (g := fun n : ℕ => tf a (-n)) (by simp [tf])
  --> T' : HasSum (fun n => tf a (-↑n)) (s + ∑ i ∈ range 8, tf a ↑i)
  refine ⟨_, T.of_nat_of_neg T', ?_⟩
  --> ⊢ th0 a 0 ≤ s + ∑ i ∈ range 8, tf a ↑i + (s + ∑ i ∈ range 8, tf a ↑i) - tf a 0 ∧ s + ∑ i ∈ range 8, tf a ↑i + (s + ∑ i ∈ range 8, tf a ↑i) - tf a 0 ≤ th0 a 1
  have := hasSum_le l S G; have := S.nonneg fun _ => (exp_pos _).le
  --> this✝ : s ≤ rexp (-π * a * 64) * (1 - rexp (-π * a))⁻¹;  this : 0 ≤ s
  rw [show tf a 0 = 1 by simp [tf]]
  --> ⊢ th0 a 0 ≤ … - 1 ∧ … - 1 ≤ th0 a 1
  simp only [th0, tf, Int.cast_natCast, one_div]; /-> ⊢ 2 * (∑ n ∈ range 8, rexp (-π * a * ↑n ^ 2) + 0 * (rexp (-π * a * 64) * (1 - rexp (-π * a))⁻¹)) - 1 ≤ s + ∑ i ∈ range 8, rexp (-π * a * ↑i ^ 2) + (s + ∑ i ∈ range 8, rexp (-π * a * ↑i ^ 2)) - 1 ∧ s + ∑ i ∈ range 8, rexp (-π * a * ↑i ^ 2) + (s + ∑ i ∈ range 8, rexp (-π * a * ↑i ^ 2)) - 1 ≤ 2 * (∑ n ∈ range 8, rexp (-π * a * ↑n ^ 2) + 1 * (rexp (-π * a * 64) * (1 - rexp (-π * a))⁻¹)) - 1 -/ constructor <;> linarith
lemma theta1 {a : ℝ} (ha : 0 < a) : ∃ s, HasSum (tf a) s ∧ th1 a 0 ≤ s ∧ s ≤ th1 a 1 := by
  obtain ⟨s, S, h⟩ := theta0 ha; obtain ⟨t, T, k, l⟩ := theta0 (one_div_pos.2 ha)
  --> s : ℝ;  S : HasSum (tf a) s;  h : th0 a 0 ≤ s ∧ s ≤ th0 a 1;  t : ℝ;  T : HasSum (tf (1 / a)) t
  --> k : th0 (1 / a) 0 ≤ t;  l : t ≤ th0 (1 / a) 1
  refine ⟨s, S, ?_⟩
  --> ⊢ th1 a 0 ≤ s ∧ s ≤ th1 a 1
  unfold th1; split_ifs; swap; /-> h✝ : ¬a < 1  ⊢ th0 a 0 ≤ s ∧ s ≤ th0 a 1 -/ exact h
  --> h✝ : a < 1  ⊢ 1 / √a * th0 (1 / a) 0 ≤ s ∧ s ≤ 1 / √a * th0 (1 / a) 1
  have : s = 1/√a*t := by
    rw [← S.tsum_eq, ← T.tsum_eq, sqrt_eq_rpow]; simp only [tf, mul_one_div]; /-> ⊢ ∑' (b : ℤ), rexp (-π * a * ↑b ^ 2) = 1 / a ^ (1 / 2) * ∑' (b : ℤ), rexp (-π / a * ↑b ^ 2) -/ exact tsum_exp_neg_mul_int_sq ha
  rw [this]; /-> ⊢ 1 / √a * th0 (1 / a) 0 ≤ 1 / √a * t ∧ 1 / √a * t ≤ 1 / √a * th0 (1 / a) 1 -/ constructor <;> gcongr
lemma two_sum {α β} {f : β → ℝ} (p q : α → β) (b : (Sum.elim p q).Bijective) {s t} (h : HasSum (f ∘ p) s) (k : HasSum (f ∘ q) t) : HasSum f (s+t) :=
  (Equiv.ofBijective _ b).hasSum_iff.1 (HasSum.sum h k)
lemma theta2 {a : ℝ} (ha : 0 < a) : ∃ s t, HasSum (fun n => tf a (2*n)) s ∧ HasSum (fun n => tf a (2*n+1)) t ∧ s ≤ th1 (4*a) 1 ∧ t ≤ th1 a 1 - th1 (4*a) 0 := by
  obtain ⟨u, U, -, h⟩ := theta1 ha; obtain ⟨s, S, k, l⟩ := theta1 (a := 4*a) (by positivity)
  --> u : ℝ;  U : HasSum (tf a) u;  h : u ≤ th1 a 1;  s : ℝ;  S : HasSum (tf (4 * a)) s
  --> k : th1 (4 * a) 0 ≤ s;  l : s ≤ th1 (4 * a) 1
  replace S := S.congr_fun (g := fun n => tf a (2*n)) fun n => by simp [tf]; /-> n : ℤ  ⊢ π * a * (2 * ↑n) ^ 2 = π * (4 * a) * ↑n ^ 2 -/ ring
  --> S : HasSum (fun n => tf a (2 * n)) s
  obtain ⟨t, T⟩ := U.summable.comp_injective (i := (2*·+1)) (by intro a b; /-> ha : 0 < a✝;  U : HasSum (tf a✝) u;  h : u ≤ th1 a✝ 1;  k : th1 (4 * a✝) 0 ≤ s;  l : s ≤ th1 (4 * a✝) 1;  S : HasSum (fun n => tf a✝ (2 * n)) s;  a b : ℤ  ⊢ (fun x => 2 * x + 1) a = (fun x => 2 * x + 1) b → a = b -/ simp)
  --> t : ℝ;  T : HasSum (tf a ∘ fun x => 2 * x + 1) t
  have := U.unique (two_sum (2*·) (2*·+1) ⟨by rintro (a|a) (b|b) <;> simp <;> omega, fun n => by
    --> n : ℤ  ⊢ ∃ a, Sum.elim (fun x => 2 * x) (fun x => 2 * x + 1) a = n
    obtain ⟨k, rfl | rfl⟩ := n.even_or_odd'; exacts [⟨.inl k, rfl⟩, ⟨.inr k, rfl⟩]⟩ S T)
  --> this : u = s + t
  exact ⟨s, t, S, T, l, by linarith⟩
lemma GF0 (t x y) {a b : ℝ} (ha : 0 ≤ a) (hb : 0 ≤ b) : GF t x y (2*a) (2*b) 0 = rexp (-(t^2/(1+4*t^2*a)*x^2+t^2/(1+4*t^2*b)*y^2))/√((1+4*t^2*a)*(1+4*t^2*b)) := by
  rw [GF, show 1+2*t^2*(2*a+2*b)+4*t^4*(2*a*(2*b)-0^2) = (1+4*t^2*a)*(1+4*t^2*b) by ring]
  --> ⊢ rexp (-t ^ 2 * ((1 + 2 * t ^ 2 * (2 * b)) * x ^ 2 + (1 + 2 * t ^ 2 * (2 * a)) * y ^ 2 - 4 * t ^ 2 * 0 * x * y) / …) / √((1 + 4 * t ^ 2 * a) * (1 + 4 * t ^ 2 * b)) = rexp (-(t ^ 2 / (1 + 4 * t ^ 2 * a) * x ^ 2 + t ^ 2 / (1 + 4 * t ^ 2 * b) * y ^ 2)) / √((1 + 4 * t ^ 2 * a) * (1 + 4 * t ^ 2 * b))
  congr 2; field_simp; /-> ⊢ -(t ^ 2 * ((1 + t ^ 2 * 2 ^ 2 * b) * x ^ 2 + (1 + t ^ 2 * 2 ^ 2 * a) * y ^ 2 - t ^ 2 * x * y * 4 * 0)) = -(t ^ 2 * (x ^ 2 * (1 + t ^ 2 * b * 4) + y ^ 2 * (1 + t ^ 2 * a * 4))) -/ ring
def Gi (t : ℝ) (d : ℤ × ℤ) := GF t (lat d 0) (lat d 1) (2*var 0) (2*var 1) 0
lemma var_pos (H : FU) (m) (h : m < 3 := by simp) : 0 < var m := one_pos.trans_le (H.f1 m h).2.2.1
lemma iso_sum (H : FU) {t} (ht : 0 < t) : ∃ s, HasSum (Gi t) s ∧ s ≤ iso t := by
  have v0 := var_pos H 0; have v1 := var_pos H 1
  --> v0 : 0 < var 0;  v1 : 0 < var 1
  obtain ⟨a, b, A, B, p, q⟩ := theta2 (a := t^2/(1+4*t^2*var 0)*38.09^2/π) (by positivity)
  --> a b : ℝ;  A : HasSum (fun n => tf (t ^ 2 / (1 + 4 * t ^ 2 * var 0) * 38.09 ^ 2 / π) (2 * n)) a
  --> B : HasSum (fun n => tf (t ^ 2 / (1 + 4 * t ^ 2 * var 0) * 38.09 ^ 2 / π) (2 * n + 1)) b
  --> p : a ≤ th1 (4 * (t ^ 2 / (1 + 4 * t ^ 2 * var 0) * 38.09 ^ 2 / π)) 1
  --> q : b ≤ th1 (t ^ 2 / (1 + 4 * t ^ 2 * var 0) * 38.09 ^ 2 / π) 1 - th1 (4 * (t ^ 2 / (1 + 4 * t ^ 2 * var 0) * 38.09 ^ 2 / π)) 0
  obtain ⟨c, d, C, D, r, s⟩ := theta2 (a := t^2/(1+4*t^2*var 1)*(38.09*√3)^2/π) (by positivity)
  --> c d : ℝ;  C : HasSum (fun n => tf (t ^ 2 / (1 + 4 * t ^ 2 * var 1) * (38.09 * √3) ^ 2 / π) (2 * n)) c
  --> D : HasSum (fun n => tf (t ^ 2 / (1 + 4 * t ^ 2 * var 1) * (38.09 * √3) ^ 2 / π) (2 * n + 1)) d
  --> r : c ≤ th1 (4 * (t ^ 2 / (1 + 4 * t ^ 2 * var 1) * (38.09 * √3) ^ 2 / π)) 1
  --> s : d ≤ th1 (t ^ 2 / (1 + 4 * t ^ 2 * var 1) * (38.09 * √3) ^ 2 / π) 1 - th1 (4 * (t ^ 2 / (1 + 4 * t ^ 2 * var 1) * (38.09 * √3) ^ 2 / π)) 0
  have M {f k : ℤ → ℝ} {a b} (p : HasSum f a) (q : HasSum k b) := (p.mul q (summable_mul_of_summable_norm p.summable.norm q.summable.norm)).div_const √((1+4*t^2*var 0)*(1+4*t^2*var 1))
  --> M : ∀ {f k : ℤ → ℝ} {a b : ℝ}, HasSum f a → HasSum k b → HasSum (fun i => f i.1 * k i.2 / √((1 + 4 * t ^ 2 * var 0) * (1 + 4 * t ^ 2 * var 1))) (a * b / √((1 + 4 * t ^ 2 * var 0) * (1 + 4 * t ^ 2 * var 1)))
  refine ⟨_, two_sum (fun d : ℤ × ℤ => (d.1-d.2,2*d.2)) (fun d => (d.1-d.2,2*d.2+1)) ⟨?_, fun (m,n) => ?_⟩ ((M A C).congr_fun fun d => ?_) ((M B D).congr_fun fun d => ?_), ?_⟩
  --> ⊢ Function.Injective (Sum.elim (fun d => (d.1 - d.2, 2 * d.2)) fun d => (d.1 - d.2, 2 * d.2 + 1))
  · rintro (a|a) (b|b) <;> simp [Prod.ext_iff] <;> omega
  --> x✝ : ℤ × ℤ;  m n : ℤ
  --> ⊢ ∃ a, Sum.elim (fun d => (d.1 - d.2, 2 * d.2)) (fun d => (d.1 - d.2, 2 * d.2 + 1)) a = (m, n)
  · obtain ⟨k, rfl | rfl⟩ := n.even_or_odd'; /-> k : ℤ  ⊢ ∃ a, Sum.elim (fun d => (d.1 - d.2, 2 * d.2)) (fun d => (d.1 - d.2, 2 * d.2 + 1)) a = (m, 2 * k) -/ exacts [⟨.inl (m+k,k), by simp⟩, ⟨.inr (m+k,k), by simp⟩]
  --> D : HasSum (fun n => tf (t ^ 2 / (1 + 4 * t ^ 2 * var 1) * (38.09 * √3) ^ 2 / π) (2 * n + 1)) d✝
  --> s : d✝ ≤ th1 (t ^ 2 / (1 + 4 * t ^ 2 * var 1) * (38.09 * √3) ^ 2 / π) 1 - th1 (4 * (t ^ 2 / (1 + 4 * t ^ 2 * var 1) * (38.09 * √3) ^ 2 / π)) 0
  --> d : ℤ × ℤ
  --> ⊢ (Gi t ∘ fun d => (d.1 - d.2, 2 * d.2)) d = tf (t ^ 2 / (1 + 4 * t ^ 2 * var 0) * 38.09 ^ 2 / π) (2 * d.1) * tf (t ^ 2 / (1 + 4 * t ^ 2 * var 1) * (38.09 * √3) ^ 2 / π) (2 * d.2) / √((1 + 4 * t ^ 2 * var 0) * (1 + 4 * t ^ 2 * var 1))
  iterate 2
    simp only [Function.comp, Gi, GF0 _ _ _ v0.le v1.le, tf, ← exp_add, lat0, lat1]; congr 2; push_cast; field_simp; ring
  --> ⊢ a * c / √((1 + 4 * t ^ 2 * var 0) * (1 + 4 * t ^ 2 * var 1)) + b * d / √((1 + 4 * t ^ 2 * var 0) * (1 + 4 * t ^ 2 * var 1)) ≤ iso t
  have a0 := A.nonneg fun _ => (exp_pos _).le; have b0 := B.nonneg fun _ => (exp_pos _).le
  --> a0 : 0 ≤ a;  b0 : 0 ≤ b
  rw [← add_div]
  --> ⊢ (a * c + b * d) / √((1 + 4 * t ^ 2 * var 0) * (1 + 4 * t ^ 2 * var 1)) ≤ iso t
  exact div_le_div_of_nonneg_right (add_le_add (mul_le_mul p r (C.nonneg fun _ => (exp_pos _).le) (a0.trans p)) (mul_le_mul q s (D.nonneg fun _ => (exp_pos _).le) (b0.trans q))) (sqrt_nonneg _)
end WC
end

/-! ## The phonon state and the reserved lanes -/
noncomputable section
namespace WC
open MeasureTheory ProbabilityTheory Real Finset Numerics
open scoped RealInnerProductSpace ENNReal NNReal
variable {N : ℕ}
def Cv (p q k l : ℕ) (z : ℤ × ℤ) : ℝ := ∑ a ∈ range uM, ∑ b ∈ range uM, ∑ c ∈ range uM, ∑ d ∈ range uM, if (a:ℤ)+z.1 = c ∧ (b:ℤ)+z.2 = d then ∑ m ∈ range 2, uA p a b k m * uA q c d l m else 0
def Kr (k l : ℕ) (z : ℤ × ℤ) : ℝ := if k = l ∧ z = 0 then 1 else 0
def Co (k l : ℕ) (z : ℤ × ℤ) := Cv 0 0 k l z + udel * Kr k l z
def Re (k l : ℕ) (z : ℤ × ℤ) := Co k l 0 + Co l k 0 - Co k l z - Co l k z
def oz (x y : ℕ) : ℤ × ℤ := (x-uM, y-uM)
lemma oz0 : oz uM uM = 0 := by simp [oz]
lemma cv_eq (p q k l x y) : cv p q k l x y = Cv p q k l (oz x y) := by
  unfold cv Cv oz; iterate 4 refine sum_congr rfl fun _ _ => ?_
  --> x✝⁶ : x✝⁷ ∈ range uM;  x✝⁴ : x✝⁵ ∈ range uM;  x✝² : x✝³ ∈ range uM;  x✝ : x✝¹ ∈ range uM
  --> ⊢ (if x✝⁷ + x = x✝³ + uM ∧ x✝⁵ + y = x✝¹ + uM then ∑ m ∈ range 2, uA p x✝⁷ x✝⁵ k m * uA q x✝³ x✝¹ l m else 0) = if ↑x✝⁷ + (↑x - ↑uM, ↑y - ↑uM).1 = ↑x✝³ ∧ ↑x✝⁵ + (↑x - ↑uM, ↑y - ↑uM).2 = ↑x✝¹ then ∑ m ∈ range 2, uA p x✝⁷ x✝⁵ k m * uA q x✝³ x✝¹ l m else 0
  exact if_congr (by dsimp only; omega) rfl rfl
lemma kr_eq (k l x y) : kron k l x y = Kr k l (oz x y) := by simp [kron, Kr, oz, sub_eq_zero]
lemma co_eq (k l x y) : ucov k l x y = Co k l (oz x y) := by rw [ucov, cv_eq, kr_eq, Co]
lemma re_eq (k l x y) : rel k l x y = Re k l (oz x y) := by simp only [rel, co_eq, oz0, Re]
def NR := (range (2*uM) ×ˢ range (2*uM)).image fun p => oz p.1 p.2
lemma near_sum {f : ℤ × ℤ → ℝ} (h : ∀ d ∉ NR, f d = 0) : HasSum f (∑ x ∈ range (2*uM), ∑ y ∈ range (2*uM), f (oz x y)) := by
  have : HasSum f _ := hasSum_sum_of_ne_finset_zero h
  --> this : HasSum f (∑ b ∈ NR, f b)
  rwa [NR, sum_image fun a _ b _ => by simp [oz, Prod.ext_iff], sum_product] at this
lemma far (H : FU) {d} (h : d ∉ NR) : (∀ p q k l, Cv p q k l d = 0) ∧ d ≠ 0 := by
  have := H.f0.1
  --> this : 1 < uM
  have k : ¬(-uM < d.1 ∧ d.1 < uM ∧ -uM < d.2 ∧ d.2 < uM) := fun k => h (mem_image.2 ⟨((d.1+uM).toNat, (d.2+uM).toNat), by simp only [mem_product, mem_range]; omega, by ext <;> simp only [oz] <;> omega⟩)
  refine ⟨fun _ _ _ _ => sum_eq_zero fun _ a => sum_eq_zero fun _ b => sum_eq_zero fun _ c => sum_eq_zero fun _ e => if_neg ?_, ?_⟩
  --> x✝⁷ x✝⁶ x✝⁵ x✝⁴ x✝³ : ℕ;  a : x✝³ ∈ range uM;  x✝² : ℕ;  b : x✝² ∈ range uM;  x✝¹ : ℕ
  --> c : x✝¹ ∈ range uM;  x✝ : ℕ;  e : x✝ ∈ range uM  ⊢ ¬(↑x✝³ + d.1 = ↑x✝¹ ∧ ↑x✝² + d.2 = ↑x✝)
  · rw [mem_range] at a b c e; /-> a : x✝³ < uM;  b : x✝² < uM;  c : x✝¹ < uM;  e : x✝ < uM -/ omega
  --> ⊢ d ≠ 0
  · rintro rfl; simp at k; /-> h : 0 ∉ NR;  k : uM = 0  ⊢ False -/ omega
def Gd (t : ℝ) (d : ℤ × ℤ) := GF t (lat d 0) (lat d 1) (Re 0 0 d) (Re 1 1 d) (Re 0 1 d)
lemma Gd_far (H : FU) {d} (h : d ∉ NR) (t) : Gd t d = Gi t d := by
  have a (k l) : Co k l d = 0 := by simp [Co, Kr, far H h]
  have b := H.f0.2.2.1
  --> b : ucov 0 1 uM uM + ucov 1 0 uM uM = 0
  simp only [co_eq, oz0] at b
  --> b : Co 0 1 0 + Co 1 0 0 = 0
  simp [Gd, Gi, Re, a, b, var, co_eq, oz0, two_mul]
lemma Gd_sum (H : FU) {t} (ht : 0 < t) : SL (Gd t) (iso t + near t) := fun S => by
  --> ⊢ ∑ d ∈ S, Gd t d ≤ iso t + near t
  obtain ⟨s, a, b⟩ := iso_sum H ht
  --> s : ℝ;  a : HasSum (Gi t) s;  b : s ≤ iso t
  have c := a.add (near_sum fun d h => sub_eq_zero.2 (Gd_far H h t))
  --> c : HasSum (fun b => Gi t b + (Gd t b - Gi t b)) (s + ∑ x ∈ range (2 * uM), ∑ y ∈ range (2 * uM), (Gd t (oz x y) - Gi t (oz x y)))
  simp only [add_sub_cancel] at c
  --> c : HasSum (fun b => Gd t b) (s + ∑ x ∈ range (2 * uM), ∑ y ∈ range (2 * uM), (Gd t (oz x y) - Gi t (oz x y)))
  refine (sum_le_hasSum S (fun _ _ => by unfold Gd GF; positivity) c).trans (add_le_add b (le_of_eq ?_))
  --> ⊢ ∑ x ∈ range (2 * uM), ∑ y ∈ range (2 * uM), (Gd t (oz x y) - Gi t (oz x y)) = near t
  simp only [near, Gd, Gi, re_eq, lat0, lat1, px, py, oz, Int.cast_sub, Int.cast_natCast]; rfl
lemma Gd_tail (H : FU) {t : ℝ} (ht : 1 ≤ t) : SL (Gd t) (1 + (4*uM^2 + LS 0.01 0 0)/t^2) := fun S => by
  --> ⊢ ∑ d ∈ S, Gd t d ≤ 1 + (4 * ↑uM ^ 2 + LS 1e-2 0 0) / t ^ 2
  have k (d) : Gd t d ≤ (if d = 0 then 1 else 0) + ((if d ∈ NR then 1 else 0) + env 0.01 0 0 (lat d))/t^2 := by
    have e0 := env_nn 0.01 0 0 (lat d)
    --> e0 : 0 ≤ env 1e-2 0 0 (lat d)
    by_cases z : d = 0
    --> z : d = 0
    · rw [if_pos z]; /-> ⊢ Gd t d ≤ 1 + ((if d ∈ NR then 1 else 0) + env 1e-2 0 0 (lat d)) / t ^ 2 -/ exact le_add_of_le_of_nonneg (by simp [z, Gd, Re, GF, lat0, lat1]) (by positivity)
    --> z : ¬d = 0
    rw [if_neg z, zero_add]; split_ifs with h
    --> h : d ∈ NR  ⊢ Gd t d ≤ (1 + env 1e-2 0 0 (lat d)) / t ^ 2
    · obtain ⟨⟨x,y⟩, m, rfl⟩ := mem_image.1 h
      --> x y : ℕ;  m : (x, y) ∈ range (2 * uM) ×ˢ range (2 * uM)
      --> e0 : 0 ≤ env 1e-2 0 0 (lat (oz (x, y).1 (x, y).2));  z : ¬oz (x, y).1 (x, y).2 = 0
      --> h : oz (x, y).1 (x, y).2 ∈ NR
      --> ⊢ Gd t (oz (x, y).1 (x, y).2) ≤ (1 + env 1e-2 0 0 (lat (oz (x, y).1 (x, y).2))) / t ^ 2
      simp only [mem_product, mem_range] at m
      --> m : x < 2 * uM ∧ y < 2 * uM
      obtain ⟨a, b⟩ := (H.f4 x m.1 y m.2).resolve_left (by rintro ⟨rfl, rfl⟩; /-> e0 : 0 ≤ env 1e-2 0 0 (lat (oz (uM, uM).1 (uM, uM).2));  z : ¬oz (uM, uM).1 (uM, uM).2 = 0;  h : oz (uM, uM).1 (uM, uM).2 ∈ NR;  m : uM < 2 * uM ∧ uM < 2 * uM  ⊢ False -/ exact z oz0)
      --> a : 0 ≤ rel 0 0 x y + rel 1 1 x y;  b : 1 ≤ rel 0 0 x y * rel 1 1 x y - rel 0 1 x y ^ 2
      simp only [re_eq] at a b; simp only [Gd, GF] at e0 ⊢
      --> e0 : 0 ≤ env 1e-2 0 0 (lat (oz x y));  a : 0 ≤ Re 0 0 (oz x y) + Re 1 1 (oz x y)
      --> b : 1 ≤ Re 0 0 (oz x y) * Re 1 1 (oz x y) - Re 0 1 (oz x y) ^ 2  ⊢ (long)
      generalize Re 0 0 _ = A at *; generalize Re 1 1 _ = B at *; generalize Re 0 1 _ = C at *
      --> A B : ℝ;  a : 0 ≤ A + B;  C : ℝ;  b : 1 ≤ A * B - C ^ 2
      --> ⊢ rexp (-t ^ 2 * ((1 + 2 * t ^ 2 * B) * (lat (oz x y)).ofLp 0 ^ 2 + (1 + 2 * t ^ 2 * A) * (lat (oz x y)).ofLp 1 ^ 2 - 4 * t ^ 2 * C * (lat (oz x y)).ofLp 0 * (lat (oz x y)).ofLp 1) / (1 + 2 * t ^ 2 * (A + B) + 4 * t ^ 4 * (A * B - C ^ 2))) / √(1 + 2 * t ^ 2 * (A + B) + 4 * t ^ 4 * (A * B - C ^ 2)) ≤ (1 + env 1e-2 0 0 (lat (oz x y))) / t ^ 2
      generalize lat (oz x y) 0 = X; generalize lat (oz x y) 1 = Y
      --> X Y : ℝ
      --> ⊢ rexp (-t ^ 2 * ((1 + 2 * t ^ 2 * B) * X ^ 2 + (1 + 2 * t ^ 2 * A) * Y ^ 2 - 4 * t ^ 2 * C * X * Y) / …) / … ≤ …
      have A0 : 0 ≤ A := by by_contra! k; /-> k : A < 0  ⊢ False -/ nlinarith [sq_nonneg C]
      have D : (t^2)^2 ≤ 1+2*t^2*(A+B)+4*t^4*(A*B-C^2) := by linear_combination 2*t^2*a+4*t^4*b+3*sq_nonneg (t^2)
      have D0 := (sq_nonneg _).trans D
      --> D0 : 0 ≤ 1 + 2 * t ^ 2 * (A + B) + 4 * t ^ 4 * (A * B - C ^ 2)
      refine div_le_div₀ (by positivity) (le_add_of_le_of_nonneg ?_ e0) (by positivity) (le_sqrt_of_sq_le D)
      --> ⊢ rexp (-t ^ 2 * ((1 + 2 * t ^ 2 * B) * X ^ 2 + (1 + 2 * t ^ 2 * A) * Y ^ 2 - 4 * t ^ 2 * C * X * Y) / (1 + 2 * t ^ 2 * (A + B) + 4 * t ^ 4 * (A * B - C ^ 2))) ≤ 1
      rw [exp_le_one_iff, neg_mul, neg_div, neg_nonpos]
      --> ⊢ 0 ≤ t ^ 2 * … / …
      refine div_nonneg (mul_nonneg (sq_nonneg _) (nonneg_of_mul_nonneg_right (a := 1+2*t^2*A) ?_ (by positivity))) D0
      --> ⊢ 0 ≤ (1 + 2 * t ^ 2 * A) * ((1 + 2 * t ^ 2 * B) * X ^ 2 + (1 + 2 * t ^ 2 * A) * Y ^ 2 - 4 * t ^ 2 * C * X * Y)
      linear_combination X^2*D0+sq_nonneg ((1+2*t^2*A)*Y-2*t^2*C*X)
    --> h : d ∉ NR  ⊢ Gd t d ≤ (0 + env 1e-2 0 0 (lat d)) / t ^ 2
    have v0 := var_pos H 0; have v1 := var_pos H 1
    --> v0 : 0 < var 0;  v1 : 0 < var 1
    have t1 : 1 ≤ t^2 := one_le_pow₀ ht
    have p (m) (h : m < 3) : t^2 ≤ 1+4*t^2*var m ∧ 0.01^2 ≤ t^2/(1+4*t^2*var m) := by
      obtain ⟨-, -, a, b⟩ := H.f1 m h
      --> a : 1 ≤ var m;  b : var m ≤ 300
      rw [le_div_iff₀ (by positivity)]; /-> ⊢ t ^ 2 ≤ 1 + 4 * t ^ 2 * var m ∧ 1e-2 ^ 2 * (1 + 4 * t ^ 2 * var m) ≤ t ^ 2 -/ constructor <;> nlinarith
    have p0 := p 0 (by simp); have p1 := p 1 (by simp)
    --> p0 : t ^ 2 ≤ 1 + 4 * t ^ 2 * var 0 ∧ 1e-2 ^ 2 ≤ t ^ 2 / (1 + 4 * t ^ 2 * var 0)
    --> p1 : t ^ 2 ≤ 1 + 4 * t ^ 2 * var 1 ∧ 1e-2 ^ 2 ≤ t ^ 2 / (1 + 4 * t ^ 2 * var 1)
    rw [Gd_far H h, Gi, GF0 _ _ _ v0.le v1.le, zero_add]
    --> ⊢ rexp (-(t ^ 2 / (1 + 4 * t ^ 2 * var 0) * (lat d).ofLp 0 ^ 2 + t ^ 2 / (1 + 4 * t ^ 2 * var 1) * (lat d).ofLp 1 ^ 2)) / √((1 + 4 * t ^ 2 * var 0) * (1 + 4 * t ^ 2 * var 1)) ≤ env 1e-2 0 0 (lat d) / t ^ 2
    refine div_le_div₀ e0 ?_ (by positivity) (le_sqrt_of_sq_le (by grw [← p0.1, ← p1.1, ← sq]))
    --> ⊢ … ≤ env 1e-2 0 0 (lat d)
    rw [env0, g, nsq, exp_le_exp]; /-> ⊢ -… ≤ -1e-2 ^ 2 * ((lat d).ofLp 0 ^ 2 + (lat d).ofLp 1 ^ 2) -/ linear_combination lat d 0^2*p0.2+lat d 1^2*p1.2
  refine (sum_le_sum fun d _ => k d).trans ?_
  --> ⊢ ∑ i ∈ S, ((if i = 0 then 1 else 0) + ((if i ∈ NR then 1 else 0) + env 1e-2 0 0 (lat i)) / t ^ 2) ≤ …
  simp only [sum_add_distrib, ← sum_div]; gcongr
  --> ⊢ (∑ x ∈ S, if x = 0 then 1 else 0) ≤ 1
  · exact sum_le_hasSum S (fun _ _ => by positivity) (hasSum_ite_eq _ _)
  --> ⊢ (∑ x ∈ S, if x ∈ NR then 1 else 0) ≤ 4 * ↑uM ^ 2
  · refine (sum_le_hasSum S (fun _ _ => by positivity) (near_sum fun d h => if_neg h)).trans ?_
    --> ⊢ (∑ x ∈ range (2 * uM), ∑ y ∈ range (2 * uM), if oz x y ∈ NR then 1 else 0) ≤ 4 * ↑uM ^ 2
    refine (sum_le_sum fun _ _ => sum_le_sum (g := fun _ => 1) fun _ _ => by split_ifs <;> simp).trans ?_
    --> ⊢ ∑ i ∈ range (2 * uM), ∑ i ∈ range (2 * uM), 1 ≤ 4 * ↑uM ^ 2
    simp; /-> ⊢ 2 * ↑uM * (2 * ↑uM) ≤ 4 * ↑uM ^ 2 -/ linarith
  --> ⊢ ∑ x ∈ S, env 1e-2 0 0 (lat x) ≤ LS 1e-2 0 0
  · exact env_sum (by norm_num) le_rfl le_rfl S
abbrev L2 := lp (fun _ : ℤ × ℤ => Space) 2
def vec (p k : ℕ) (z : ℤ × ℤ) : L2 := ∑ a ∈ range uM, ∑ b ∈ range uM, lp.single 2 ((a:ℤ)+z.1, (b:ℤ)+z.2) !₂[uA p a b k 0, uA p a b k 1]
lemma vec_in (p q k l z w) : ⟪vec p k z, vec q l w⟫ = Cv p q k l (z-w) := by
  simp only [vec, sum_inner]; simp only [inner_sum, Cv]
  --> ⊢ ∑ x ∈ range uM, ∑ x_1 ∈ range uM, ∑ x_2 ∈ range uM, ∑ i ∈ range uM, ⟪lp.single 2 (↑x + z.1, ↑x_1 + z.2) !₂[uA p x x_1 k 0, uA p x x_1 k 1], lp.single 2 (↑x_2 + w.1, ↑i + w.2) !₂[uA q x_2 i l 0, uA q x_2 i l 1]⟫ = ∑ a ∈ range uM, ∑ b ∈ range uM, ∑ c ∈ range uM, ∑ d ∈ range uM, if ↑a + (z - w).1 = ↑c ∧ ↑b + (z - w).2 = ↑d then ∑ m ∈ range 2, uA p a b k m * uA q c d l m else 0
  refine sum_congr rfl fun a _ => sum_congr rfl fun b _ => sum_congr rfl fun c _ => sum_congr rfl fun d _ => ?_
  --> a : ℕ;  x✝³ : a ∈ range uM;  b : ℕ;  x✝² : b ∈ range uM;  c : ℕ;  x✝¹ : c ∈ range uM;  d : ℕ
  --> x✝ : d ∈ range uM
  --> ⊢ ⟪lp.single 2 (↑a + z.1, ↑b + z.2) !₂[uA p a b k 0, uA p a b k 1], lp.single 2 (↑c + w.1, ↑d + w.2) !₂[uA q c d l 0, uA q c d l 1]⟫ = …
  rw [lp.inner_single_left, lp.single_apply, Pi.single_apply]
  --> ⊢ ⟪!₂[uA p a b k 0, uA p a b k 1], if (↑a + z.1, ↑b + z.2) = (↑c + w.1, ↑d + w.2) then !₂[uA q c d l 0, uA q c d l 1] else 0⟫ = …
  simp only [Prod.mk.injEq, Prod.fst_sub, Prod.snd_sub]
  --> ⊢ ⟪!₂[uA p a b k 0, uA p a b k 1], if ↑a + z.1 = ↑c + w.1 ∧ ↑b + z.2 = ↑d + w.2 then !₂[uA q c d l 0, uA q c d l 1] else 0⟫ = if ↑a + (z.1 - w.1) = ↑c ∧ ↑b + (z.2 - w.2) = ↑d then … else 0
  split_ifs <;> first | omega | simp [PiLp.inner_apply, sum_range_succ, mul_comm]
lemma Co_sym (k l z w) : Co k l (w-z) = Co l k (z-w) := by
  rw [Co, Co, ← vec_in, ← vec_in, real_inner_comm]; /-> ⊢ ⟪vec 0 l z, vec 0 k w⟫ + udel * Kr k l (w - z) = ⟪vec 0 l z, vec 0 k w⟫ + udel * Kr l k (z - w) -/ simp only [Kr, sub_eq_zero, eq_comm (a := k), eq_comm (a := w)]
def CM (z : Fin N → ℤ × ℤ) : Matrix (Ix N) (Ix N) ℝ := .of fun a b => Co a.2 b.2 (z a.1 - z b.1)
lemma state (H : FU) {z : Fin N → ℤ × ℤ} (zi : z.Injective) : ∃ ψ : Conf N → ℝ, Sm ψ ∧ (∀ u, ψ (-u) = ψ u) ∧ ∫ u, ψ u^2 = 1 ∧ Law (CM z) (dm ψ) ∧ IL volume (kd ψ) (1/4*∑ e : Ix N, kap e.2) := by
  have d0 := H.f0.2.1
  --> d0 : 0 < udel
  have K (a b : Ix N) : Kr a.2 b.2 (z a.1 - z b.1) = if a = b then 1 else 0 := if_congr (by rw [sub_eq_zero, zi.eq_iff, Prod.ext_iff, Fin.val_inj, and_comm]) rfl rfl
  have Q (v) : v ⬝ᵥ (CM z).mulVec v = ‖∑ a, v a • vec 0 a.2 (z a.1)‖^2 + udel * ∑ a, v a^2 := by
    rw [← real_inner_self_eq_norm_sq, sum_inner, mul_sum, ← sum_add_distrib]
    --> ⊢ v ⬝ᵥ (CM z).mulVec v = ∑ x, (⟪v x • vec 0 (↑x.2) (z x.1), ∑ a, v a • vec 0 (↑a.2) (z a.1)⟫ + udel * v x ^ 2)
    refine sum_congr rfl fun a _ => ?_
    --> a : Ix N;  x✝ : a ∈ univ
    --> ⊢ v a * (CM z).mulVec v a = ⟪v a • vec 0 (↑a.2) (z a.1), ∑ a, v a • vec 0 (↑a.2) (z a.1)⟫ + udel * v a ^ 2
    rw [real_inner_smul_left]
    --> ⊢ v a * (CM z).mulVec v a = v a * ⟪vec 0 (↑a.2) (z a.1), ∑ a, v a • vec 0 (↑a.2) (z a.1)⟫ + udel * v a ^ 2
    simp [inner_sum, real_inner_smul_right, vec_in, Matrix.mulVec, dotProduct, CM, Co, K, mul_comm _ (v _), mul_add, sum_add_distrib]; /-> ⊢ v a * (v a * udel) = udel * v a ^ 2 -/ ring
  refine gauss (C := CM z) (.of_dotProduct_mulVec_pos (Matrix.ext fun a b => Co_sym ..) fun v h => ?_) fun e v => ?_
  --> v : Ix N → ℝ;  h : v ≠ 0  ⊢ 0 < star v ⬝ᵥ (CM z).mulVec v
  · obtain ⟨a, h⟩ := Function.ne_iff.1 h
    --> a : Ix N;  h : v a ≠ 0 a
    have : 0 < ∑ a, v a^2 := sum_pos' (fun _ _ => sq_nonneg _) ⟨a, mem_univ _, sq_pos_iff.2 h⟩
    rw [star_trivial, Q]; /-> ⊢ 0 < ‖∑ a, v a • vec 0 (↑a.2) (z a.1)‖ ^ 2 + udel * ∑ a, v a ^ 2 -/ positivity
  --> e : Ix N;  v : Ix N → ℝ  ⊢ 2 * v e - v ⬝ᵥ (CM z).mulVec v ≤ kap ↑e.2
  have a := (sq_nonneg _).trans_eq (norm_sub_sq_real (vec 1 e.2 (z e.1)) (∑ a, v a • vec 0 a.2 (z a.1)))
  --> a : 0 ≤ ‖vec 1 (↑e.2) (z e.1)‖ ^ 2 - 2 * ⟪vec 1 (↑e.2) (z e.1), ∑ a, v a • vec 0 (↑a.2) (z a.1)⟫ + ‖∑ a, v a • vec 0 (↑a.2) (z a.1)‖ ^ 2
  rw [← real_inner_self_eq_norm_sq] at a
  --> a : 0 ≤ ⟪vec 1 (↑e.2) (z e.1), vec 1 (↑e.2) (z e.1)⟫ - … + …
  simp only [inner_sum, real_inner_smul_right, vec_in, sub_self] at a
  --> a : 0 ≤ Cv 1 1 (↑e.2) (↑e.2) 0 - 2 * ∑ x, v x * Cv 1 0 (↑e.2) (↑x.2) (z e.1 - z x.1) + …
  have b := SL.row (fun s => sum_le_hasSum s (fun _ _ => by positivity) (near_sum (f := fun d => ∑ l ∈ range 2, (Kr e.2 l d - Cv 1 0 e.2 l d)^2) fun d h => by simp [Kr, far H h])) zi e.1
  --> b : ∑ j, ∑ l ∈ range 2, (Kr (↑e.2) l (z e.1 - z j) - Cv 1 0 (↑e.2) l (z e.1 - z j)) ^ 2 ≤ ∑ x ∈ range (2 * uM), ∑ y ∈ range (2 * uM), ∑ l ∈ range 2, (Kr (↑e.2) l (oz x y) - Cv 1 0 (↑e.2) l (oz x y)) ^ 2
  conv_lhs at b => simp only [sum_range]; rw [← Fintype.sum_prod_type']; simp only [K]
  --> b : ∑ x, ((if e = x then 1 else 0) - Cv 1 0 (↑e.2) (↑x.2) (z e.1 - z x.1)) ^ 2 ≤ …
  have y (v r : ℝ) : 2*(v*r) ≤ udel*v^2+r^2/udel := by field_simp; /-> ⊢ 2 * v * r * udel ≤ v ^ 2 * udel ^ 2 + r ^ 2 -/ linarith [sq_nonneg (udel*v-r)]
  have c := sum_le_sum (s := univ) fun a _ => y (v a) ((if e = a then 1 else 0) - Cv 1 0 e.2 a.2 (z e.1-z a.1))
  --> c : ∑ i, 2 * (v i * ((if e = i then 1 else 0) - Cv 1 0 (↑e.2) (↑i.2) (z e.1 - z i.1))) ≤ ∑ i, (udel * v i ^ 2 + ((if e = i then 1 else 0) - Cv 1 0 (↑e.2) (↑i.2) (z e.1 - z i.1)) ^ 2 / udel)
  simp only [sum_add_distrib, ← mul_sum, ← sum_div, mul_sub, sum_sub_distrib, mul_ite, mul_zero, mul_one, sum_ite_eq, mem_univ, if_true] at c
  --> c : 2 * v e - 2 * ∑ i, v i * … ≤ udel * ∑ i, v i ^ 2 + (∑ i, …) / udel
  simp only [Q, kap, cv_eq, kr_eq, oz0]; /-> ⊢ 2 * v e - (‖∑ a, v a • vec 0 (↑a.2) (z a.1)‖ ^ 2 + udel * ∑ a, v a ^ 2) ≤ Cv 1 1 (↑e.2) (↑e.2) 0 + (∑ x ∈ range (2 * uM), ∑ x_1 ∈ range (2 * uM), ∑ x_2 ∈ range 2, (Kr (↑e.2) x_2 (oz x x_1) - Cv 1 0 (↑e.2) x_2 (oz x x_1)) ^ 2) / udel -/ linear_combination a+c+b/udel
def dif (i j : Fin N) (k : Fin 2) : Ix N → ℝ := Pi.single (i,k) 1 - Pi.single (j,k) 1
lemma lf_one (i : Fin N) (k u) : lf (Pi.single (i,k) 1) u = u i k := by simp [lf_eq, co]
lemma lf_dif (i j : Fin N) (k u) : lf (dif i j k) u = u i k - u j k := by simp [lf_eq, co, dif]
lemma dif_var (z) (i j : Fin N) (k l) : dif i j k ⬝ᵥ (CM z).mulVec (dif i j l) = Re k l (z i - z j) := by
  have := Co_sym k l 0 0
  --> this : Co (↑k) (↑l) (0 - 0) = Co (↑l) (↑k) (0 - 0)
  simp [dif, Matrix.mulVec_sub, CM, Re, Co_sym _ _ (z i) (z j)] at this ⊢; /-> this : Co (↑k) (↑l) 0 = Co (↑l) (↑k) 0  ⊢ Co (↑k) (↑l) 0 - Co (↑l) (↑k) (z i - z j) - (Co (↑k) (↑l) (z i - z j) - Co (↑k) (↑l) 0) = Co (↑k) (↑l) 0 + Co (↑l) (↑k) 0 - Co (↑k) (↑l) (z i - z j) - Co (↑l) (↑k) (z i - z j) -/ linarith
lemma one_var (z) (i : Fin N) (k) : Pi.single (i,k) 1 ⬝ᵥ (CM z).mulVec (Pi.single (i,k) 1) = var k := by
  rw [var, if_pos k.2]; /-> ⊢ Pi.single (i, k) 1 ⬝ᵥ (CM z).mulVec (Pi.single (i, k) 1) = ucov (↑k) (↑k) uM uM -/ simp [CM, co_eq, oz0]
lemma Law.pair {z} {μ : Measure (Conf N)} [IsProbabilityMeasure μ] (L : Law (CM z) μ) {t} (ht : 0 < t) (i j) : IL μ (fun u => g t (lat (z i - z j) + (u i - u j))) (Gd t (z i - z j)) := by
  refine ⟨.of_bound (by fun_prop) 1 (by simp [g_le]), le_of_eq ?_⟩
  --> ⊢ ∫ (x : Conf N), (fun u => g t (lat (z i - z j) + (u i - u j))) x ∂μ = Gd t (z i - z j)
  simp only [g, nsq, mul_add, exp_add]
  --> ⊢ ∫ (x : Conf N), rexp (-t ^ 2 * (lat (z i - z j) + (x i - x j)).ofLp 0 ^ 2) * rexp (-t ^ 2 * (lat (z i - z j) + (x i - x j)).ofLp 1 ^ 2) ∂μ = Gd t (z i - z j)
  refine gpair (X := fun u => u i 0 - u j 0) (Y := fun u => u i 1 - u j 1) (by fun_prop) (by fun_prop) ht (fun k l => ?_) _ _
  --> k l : ℝ
  --> ⊢ ∃ v, ↑v = Re 0 0 (z i - z j) * k ^ 2 + 2 * Re 0 1 (z i - z j) * k * l + Re 1 1 (z i - z j) * l ^ 2 ∧ Measure.map (fun u => k * ((u i).ofLp 0 - (u j).ofLp 0) + l * ((u i).ofLp 1 - (u j).ofLp 1)) μ = gaussianReal 0 v
  obtain ⟨v, a, b⟩ := L (k • dif i j 0 + l • dif i j 1)
  --> v : ℝ≥0;  a : ↑v = (k • dif i j 0 + l • dif i j 1) ⬝ᵥ (CM z).mulVec (k • dif i j 0 + l • dif i j 1)
  --> b : Measure.map (⇑(lf (k • dif i j 0 + l • dif i j 1))) μ = gaussianReal 0 v
  refine ⟨v, a.trans ?_, .trans ?_ b⟩
  --> ⊢ (k • dif i j 0 + l • dif i j 1) ⬝ᵥ (CM z).mulVec (k • dif i j 0 + l • dif i j 1) = …
  · simp [Matrix.mulVec_add, Matrix.mulVec_smul, dif_var, Re]; ring
  --> ⊢ … = Measure.map (⇑(lf (k • dif i j 0 + l • dif i j 1))) μ
  · congr 1; ext u; /-> u : Conf N  ⊢ k * ((u i).ofLp 0 - (u j).ofLp 0) + l * ((u i).ofLp 1 - (u j).ofLp 1) = (lf (k • dif i j 0 + l • dif i j 1)) u -/ simp [lf_eq, co, dif]
def T1 (y : ℝ) := 800*rexp (-50)*(rexp (1/2*y)+rexp (-1/2*y))
lemma T1_ge (y) : 2*y^2 ≤ 20000+T1 y := by
  have k (y : ℝ) (h : 0 ≤ y) : 2*y^2 ≤ 20000+800*rexp (-50)*rexp (1/2*y) := by
    rw [mul_assoc, ← exp_add]; rcases le_total y 100 with k | k
    --> k : y ≤ 100  ⊢ 2 * y ^ 2 ≤ 20000 + 800 * rexp (-50 + 1 / 2 * y)
    · nlinarith [exp_pos (-50+1/2*y)]
    --> k : 100 ≤ y  ⊢ 2 * y ^ 2 ≤ 20000 + 800 * rexp (-50 + 1 / 2 * y)
    · nlinarith [quadratic_le_exp_of_nonneg (x := -50+1/2*y) (by linarith), sq_nonneg (y-100)]
  grw [← sq_abs, k _ (abs_nonneg y), T1]; gcongr
  --> ⊢ rexp (1 / 2 * |y|) ≤ rexp (1 / 2 * y) + rexp (-1 / 2 * y)
  rcases abs_choice y with e | e <;> simp [e, neg_div, exp_nonneg]
def T2 (x : Space) := T1 (x 0) + T1 (x 1)
lemma T2_ge (x y : Space) : ‖x-y‖^2 ≤ 80000+(T2 x+T2 y) := by
  simp only [nsq, T2, PiLp.sub_apply]
  --> ⊢ (x.ofLp 0 - y.ofLp 0) ^ 2 + (x.ofLp 1 - y.ofLp 1) ^ 2 ≤ 80000 + (T1 (x.ofLp 0) + T1 (x.ofLp 1) + (T1 (y.ofLp 0) + T1 (y.ofLp 1)))
  linarith [T1_ge (x 0), T1_ge (x 1), T1_ge (y 0), T1_ge (y 1), sq_nonneg (x 0+y 0), sq_nonneg (x 1+y 1)]
lemma Law.T (H : FU) {z} {μ : Measure (Conf N)} (L : Law (CM z) μ) (i j) : IL μ (fun u => T2 (u i) + T2 (u j)) (6400*rexp (-12.5)) := by
  have k (i k) : IL μ (fun u => T1 (u i k)) (1600*rexp (-12.5)) := by
    obtain ⟨v, a, b⟩ := L (Pi.single (i,k) 1)
    --> v : ℝ≥0;  a : ↑v = Pi.single (i, k) 1 ⬝ᵥ (CM z).mulVec (Pi.single (i, k) 1)
    --> b : Measure.map (⇑(lf (Pi.single (i, k) 1))) μ = gaussianReal 0 v
    have m (s : ℝ) : IL (gaussianReal 0 v) (fun y => rexp (s*y)) _ := ⟨integrable_exp_mul_gaussianReal s, (congrFun mgf_id_gaussianReal s).le⟩
    --> m : ∀ (s : ℝ), IL (gaussianReal 0 v) (fun y => rexp (s * y)) (rexp (0 * s + ↑v * s ^ 2 / 2))
    refine ((((m (1/2)).add (m (-1/2))).mul (800*rexp (-50))).map (by fun_prop) b).eq (fun u => by rw [lf_one, T1]) ?_
    --> ⊢ 800 * rexp (-50) * (rexp (0 * (1 / 2) + ↑v * (1 / 2) ^ 2 / 2) + rexp (0 * (-1 / 2) + ↑v * (-1 / 2) ^ 2 / 2)) ≤ 1600 * rexp (-12.5)
    grw [a, one_var, (H.f1 k (by omega)).2.2.2, show (-12.5:ℝ) = -50+75/2 by norm_num, exp_add (-50)]; norm_num; /-> ⊢ 800 * rexp (-50) * (rexp (75 / 2) + rexp (75 / 2)) ≤ 1600 * (rexp (-50) * rexp (75 / 2)) -/ linarith
  exact (((k i 0).add (k i 1)).add ((k j 0).add (k j 1))).eq (fun _ => rfl) (by linarith)

lemma IL.prod {X Y : Type} [MeasurableSpace X] [MeasurableSpace Y] {μ : Measure X} {ν : Measure Y} [SFinite μ] [SFinite ν] {f : X × Y → ℝ} {k c} (p : IL μ k c) (m : Measurable f) (n : ∀ x, 0 ≤ f x) (q : ∀ᵐ x ∂μ, IL ν (fun y => f (x,y)) (k x)) : IL (μ.prod ν) f c := by
  have I := p.1.mono' (m.stronglyMeasurable.integral_prod_right' (ν := ν)).aestronglyMeasurable (q.mono fun x h => (norm_of_nonneg (integral_nonneg fun _ => n _)).trans_le h.2)
  --> I : Integrable (fun x => ∫ (y : Y), f (x, y) ∂ν) μ
  have J := (integrable_prod_iff m.aestronglyMeasurable).2 ⟨q.mono fun _ h => h.1, by simpa only [norm_of_nonneg (n _)] using I⟩
  --> J : Integrable f (μ.prod ν)
  exact ⟨J, (integral_prod _ J).trans_le ((integral_mono_ae I p.1 (q.mono fun _ h => h.2)).trans p.2)⟩
lemma IL.tens {f k : Conf N → ℝ} {a b} (p : IL volume f a) (q : IL volume k b) (m : ∀ x, 0 ≤ f x) (n : ∀ x, 0 ≤ k x) : IL volume (fun x : _ × _ => f x.1 * k x.2) (a*b) :=
  ⟨p.1.mul_prod q.1, (integral_prod_mul f k).trans_le (mul_le_mul p.2 q.2 (integral_nonneg n) ((integral_nonneg m).trans p.2))⟩
structure Anc (Q : Conf N → ℝ) : Prop where
  sm : Sm Q
  ev : ∀ x, Q (-x)^2 = Q x^2
  one : ∫ x, Q x^2 = 1
  sup : ∀ x, Q x ≠ 0 → ∀ i (k : Fin 2), blo k < |x i k| ∧ |x i k| < bhi k
  kin : ∀ i (k : Fin 2), IL volume (fun x => fderiv ℝ Q x (ee i k)^2) (2.02/bw k/(bhi k-blo k-2*bw k))
  flat : ∀ t > 0, ∀ i j, j ≠ i → ∀ y : Space → Space, Continuous y → ∫ x, Q x^2 * g t (x i - y (x j)) ≤ qsup*(π/t^2)
lemma anc (H : FU) (N) : ∃ Q : Conf N → ℝ, Anc Q := by
  have b (k : Fin 2) := (bump (H.f2 k k.2).1 (H.f2 k k.2).2.1 (H.f2 k k.2).2.2).some
  --> b : (k : Fin 2) → Bump (blo ↑k) (bhi ↑k) (1 / (2 * (bhi ↑k - blo ↑k - 2 * bw ↑k))) (2.02 / bw ↑k / (bhi ↑k - blo ↑k - 2 * bw ↑k))
  have c (k) := (b k).sm.continuous
  --> c : ∀ (k : Fin 2), Continuous (b k).f
  refine ⟨fun x => ∏ a, (b a.2).f (co a x), contDiff_prod fun a _ => (b _).sm.comp (co a).contDiff, by simp [← prod_pow, Bump.odd], ?_, fun x h i k => ((b k).sup _).2 (prod_ne_zero_iff.1 h (i,k) (mem_univ _)), fun i k => ?_, fun t ht i j h y cy => ?_⟩
  --> ⊢ ∫ (x : Conf N), (∏ a, (b a.2).f ((co a) x)) ^ 2 = 1
  · simp only [← prod_pow, co_prod fun a y => (b a.2).f y^2, Bump.one, prod_const_one]
  --> i : Fin N;  k : Fin 2
  --> ⊢ IL ℙ (fun x => (fderiv ℝ (fun x => ∏ a, (b a.2).f ((co a) x)) x) (ee i k) ^ 2) (2.02 / bw ↑k / (bhi ↑k - blo ↑k - 2 * bw ↑k))
  · let f (a : Ix N) (y) := (if a = (i,k) then deriv (b a.2).f y else (b a.2).f y)^2
    refine IL.eq ⟨co_able f fun a => ?_, (co_prod f).le⟩ (fun x => ?_) ?_
    --> a : Ix N  ⊢ Integrable (f a) ℙ
    · simp only [f]; split_ifs; /-> h✝ : a = (i, k)  ⊢ Integrable (fun y => deriv (b a.2).f y ^ 2) ℙ -/ exacts [(b _).kin.1, integrable_of_integral_eq_one (b _).one]
    --> x : Conf N  ⊢ ∏ a, f a ((co a) x) = (fderiv ℝ (fun x => ∏ a, (b a.2).f ((co a) x)) x) (ee i k) ^ 2
    · rw [prod_d _ _ (fun (a : Ix N) x => ((b a.2).sm.differentiable (by simp) x).hasDerivAt) co, Fintype.sum_eq_single (i,k) fun a h => by simp [congrFun (co_ee i k) a, h], congrFun (co_ee i k), Pi.single_eq_same, one_mul, prod_at (i,k) fun a => deriv (b a.2).f (co a x), ← prod_pow]
    --> ⊢ ∏ a, ∫ (y : ℝ), f a y ≤ 2.02 / bw ↑k / (bhi ↑k - blo ↑k - 2 * bw ↑k)
    · rw [Fintype.prod_eq_single (i,k) fun a h => by simp only [f, if_neg h, Bump.one]]
      --> ⊢ ∫ (y : ℝ), f (i, k) y ≤ 2.02 / bw ↑k / (bhi ↑k - blo ↑k - 2 * bw ↑k)
      simp only [f, if_true]; /-> ⊢ ∫ (y : ℝ), deriv (b k).f y ^ 2 ≤ 2.02 / bw ↑k / (bhi ↑k - blo ↑k - 2 * bw ↑k) -/ exact (b k).kin.2
  --> t : ℝ;  ht : t > 0;  i j : Fin N;  h : j ≠ i;  y : Space → Space;  cy : Continuous y
  --> ⊢ ∫ (x : Conf N), (∏ a, (b a.2).f ((co a) x)) ^ 2 * g t (x i - y (x j)) ≤ qsup * (π / t ^ 2)
  let w (x : Space) := ∏ k, (b k).f (x k)^2
  have w0 (x) : 0 ≤ w x := by positivity
  have wc : Continuous w := by fun_prop
  have w1 : ∫ x, w x = 1 := by simp only [w, sp_prod fun k y => (b k).f y^2, Bump.one, prod_const_one]
  have w2 (x) : w x ≤ qsup := by rw [qsup, prod_range]; /-> ⊢ w x ≤ ∏ i, 1 / (2 * (bhi ↑i - blo ↑i - 2 * bw ↑i)) -/ exact prod_le_prod (fun _ _ => sq_nonneg _) fun k _ => ((b k).sup _).1
  simp only [← prod_pow, Fintype.prod_prod_type]
  --> ⊢ ∫ (x : Conf N), (∏ x_1, ∏ x_2, (b x_2).f ((co (x_1, x_2)) x) ^ 2) * g t (x i - y (x j)) ≤ qsup * (π / t ^ 2)
  change ∫ x : Conf N, (∏ i, w (x i)) * _ ≤ _
  --> ⊢ ∫ (x : Conf N), (∏ i, w (x i)) * g t (x i - y (x j)) ≤ qsup * (π / t ^ 2)
  clear_value w
  obtain _ | N := N
  --> i j : Fin 0  ⊢ ∫ (x : Conf 0), (∏ i, w (x i)) * g t (x i - y (x j)) ≤ qsup * (π / t ^ 2)
  · exact i.elim0
  --> i j : Fin (N + 1)  ⊢ ∫ (x : Conf (N + 1)), (∏ i, w (x i)) * g t (x i - y (x j)) ≤ qsup * (π / t ^ 2)
  obtain ⟨j, rfl⟩ := Fin.exists_succAbove_eq h
  --> j : Fin N;  h : i.succAbove j ≠ i
  --> ⊢ ∫ (x : Conf (N + 1)), (∏ i, w (x i)) * g t (x i - y (x (i.succAbove j))) ≤ qsup * (π / t ^ 2)
  have q0 := H.f6.2.1
  --> q0 : 0 ≤ qsup
  have o : ∫ x : Conf N, ∏ i, w (x i) = 1 := by simp [integral_fintype_prod_volume_eq_pow, w1]
  have p0 (x : Conf N) : 0 ≤ ∏ i, w (x i) := prod_nonneg fun _ _ => w0 _
  have n0 (a b) := mul_nonneg (w0 a) (g_pos t b).le
  --> n0 : ∀ (a b : Space), 0 ≤ w a * g t b
  have := (IL.mul ⟨integrable_of_integral_eq_one o, o.le⟩ (qsup*(π/t^2))).prod (ν := volume) (f := fun p : Conf N × Space => (∏ i, w (p.1 i)) * (w p.2 * g t (p.2 - y (p.1 j)))) (Continuous.measurable (by fun_prop)) (fun p => mul_nonneg (p0 _) (n0 ..)) (ae_of_all _ fun x => by
    --> x : Conf N
    --> ⊢ IL ℙ (fun y_1 => (∏ i, w ((x, y_1).1 i)) * (w (x, y_1).2 * g t ((x, y_1).2 - y ((x, y_1).1 j)))) (qsup * (π / t ^ 2) * ∏ i, w (x i))
    have e := (integral_sub_right_eq_self (g t) (y (x j))).trans (g_integral ht)
    --> e : ∫ (x_1 : Space), g t (x_1 - y (x j)) ∂ℙ = π / t ^ 2
    exact (((IL.mul ⟨.of_integral_ne_zero (e.trans_ne (by positivity)), e.le⟩ qsup).mono (h := fun s => w s * g t (s - y (x j))) (Continuous.measurable (by fun_prop)) (fun _ => n0 ..) fun s => mul_le_mul_of_nonneg_right (w2 _) (g_pos ..).le).mul _ (p0 x)).eq (fun _ => rfl) (mul_comm ..).le)
  --> this : IL (ℙ.prod ℙ) (fun p => (∏ i, w (p.1 i)) * (w p.2 * g t (p.2 - y (p.1 j)))) (qsup * (π / t ^ 2) * 1)
  refine le_trans (le_of_eq ?_) (this.2.trans_eq (mul_one _))
  --> ⊢ … = ∫ (x : Conf N × Space), (fun p => (∏ i, w (p.1 i)) * (w p.2 * g t (p.2 - y (p.1 j)))) x ∂ℙ.prod ℙ
  rw [← integral_prod_swap, ← Measure.volume_eq_prod, ← (volume_preserving_piFinSuccAbove (fun _ => Space) i).integral_comp']
  --> ⊢ … = ∫ (x : Fin (N + 1) → Space), (∏ i_1, w (((MeasurableEquiv.piFinSuccAbove (fun x => Space) i) x).swap.1 i_1)) * (w ((MeasurableEquiv.piFinSuccAbove (fun x => Space) i) x).swap.2 * g t (((MeasurableEquiv.piFinSuccAbove (fun x => Space) i) x).swap.2 - y (((MeasurableEquiv.piFinSuccAbove (fun x => Space) i) x).swap.1 j))) ∂ℙ
  congr 1; ext x; simp [Fin.prod_univ_succAbove _ i, Fin.removeNth]; /-> x : Conf (N + 1)  ⊢ (w (x i) * ∏ i_1, w (x (i.succAbove i_1))) * g t (x i - y (x (i.succAbove j))) = (∏ i_1, w (x (i.succAbove i_1))) * (w (x i) * g t (x i - y (x (i.succAbove j)))) -/ ring
end WC
end

/-! ## The upper bound -/
noncomputable section
namespace WC
open MeasureTheory ProbabilityTheory Real Finset Numerics
open scoped RealInnerProductSpace ENNReal NNReal
variable {N : ℕ}
instance negInv : (volume : Measure (Conf N)).IsNegInvariant := ⟨(volume_preserving_pi fun _ => Measure.measurePreserving_neg (volume : Measure Space)).map_eq⟩
instance sfin : SFinite (volume : Measure (Conf N × Conf N)) := Measure.prod.instSFinite
abbrev Fl (N : ℕ) := Fin N × Fin 3 → Bool
def bad (S : Fl N) (i : Fin N) := S (i,0) || S (i,1) || S (i,2)
def nb (S : Fl N) (i : Fin N) : ℝ := ∑ m, bif S (i,m) then 1 else 0
lemma nb0 (S : Fl N) (i) : 0 ≤ nb S i := sum_nonneg fun m _ => by cases S (i,m) <;> simp
lemma nb1 (S : Fl N) (i) : bad S i → 1 ≤ nb S i := by
  rw [bad, nb, Fin.sum_univ_three]; /-> ⊢ (S (i, 0) || S (i, 1) || S (i, 2)) = true → 1 ≤ ((bif S (i, 0) then 1 else 0) + bif S (i, 1) then 1 else 0) + bif S (i, 2) then 1 else 0 -/ cases S (i,0) <;> cases S (i,1) <;> cases S (i,2) <;> norm_num
structure Cut (z : Fin N → ℤ × ℤ) (ψ : Conf N → ℝ) (χ : Fl N → Conf N → ℝ) : Prop where
  sm : ∀ S, Sm (χ S)
  ev : ∀ S u, χ S (-u)^2 = χ S u^2
  one : ∀ u, ∑ S, χ S u^2 = 1
  pb : ∀ i, IL (dm ψ) (fun u => ∑ S, χ S u^2 * nb S i) pbad
  kin : ∀ c, IL volume (kd ψ) c → IL volume (fun u => ∑ S, kd (fun u => ψ u * χ S u) u) (c + ∑ a : Fin N × Fin 3, π^2/4*(if a.2.val < 2 then 1 else 2)*(updf a.2*(1.01/fw a.2*2)))
  ok : ∀ {Q}, Anc Q → ∀ {S u y}, χ S u ≠ 0 → Q y ≠ 0 → Ok z (blo 1) (bad S) (pick (bad S) (u,y))
lemma cuts (H : FU) {z : Fin N → ℤ × ℤ} (zi : z.Injective) {ψ} (s : Sm ψ) (L : Law (CM z) (dm ψ)) : ∃ χ, Cut z ψ χ := by
  have r (a : Fin N × Fin 3) := (ramp (H.f1 a.2 a.2.2).1.le (H.f1 a.2 a.2.2).2.1).some
  --> r : (a : Fin N × Fin 3) → Ramp (fh ↑a.2) (fw ↑a.2)
  have this (i) : ∃ j, (j = i ∨ z i - z j = (1,0)) ∧ ∀ k, z i - z k = (1,0) → k = j := by
    by_cases h : ∃ j, z i - z j = (1,0)
    --> h : ∃ j, z i - z j = (1, 0)
    · obtain ⟨j, h⟩ := h; /-> j : Fin N;  h : z i - z j = (1, 0) -/ exact ⟨j, .inr h, fun k e => zi (sub_right_injective (e.trans h.symm))⟩
    --> h : ¬∃ j, z i - z j = (1, 0)
    exact ⟨i, .inl rfl, fun k e => (h ⟨k, e⟩).elim⟩
  choose nx n1 n2 using this
  --> nx : Fin N → Fin N;  n1 : ∀ (i : Fin N), nx i = i ∨ z i - z (nx i) = (1, 0)
  --> n2 : ∀ (i k : Fin N), z i - z k = (1, 0) → k = nx i
  let c (a : Fin N × Fin 3) : Ix N → ℝ := ![Pi.single (a.1,0) 1, Pi.single (a.1,1) 1, dif a.1 (nx a.1) 0] a.2
  have T (a) : IL (dm ψ) (fun u => sin ((r a).an (lf (c a) u))^2) (updf a.2*(2*var a.2/fh a.2)) ∧ IL (dm ψ) (fun u => (r a).d (lf (c a) u)^2) (updf a.2*(1.01/fw a.2*2)) := by
    obtain ⟨v, e, m⟩ := L (c a)
    --> v : ℝ≥0;  e : ↑v = c a ⬝ᵥ (CM z).mulVec (c a)
    --> m : Measure.map (⇑(lf (c a))) (dm ψ) = gaussianReal 0 v
    have := (r a).tails (v := v) (H.f1 _ a.2.2).1 (var_pos H _ a.2.2) (by
      --> ⊢ ↑v = 0 ∨ ↑v = var ↑a.2
      rw [e]; obtain ⟨i, k⟩ := a; fin_cases k
      --> i : Fin N;  e : ↑v = c (i, (fun i => i) ⟨0, ⋯⟩) ⬝ᵥ (CM z).mulVec (c (i, (fun i => i) ⟨0, ⋯⟩))
      --> m : Measure.map (⇑(lf (c (i, (fun i => i) ⟨0, ⋯⟩)))) (dm ψ) = gaussianReal 0 v
      --> ⊢ c (i, (fun i => i) ⟨0, ⋯⟩) ⬝ᵥ (CM z).mulVec (c (i, (fun i => i) ⟨0, ⋯⟩)) = 0 ∨ c (i, (fun i => i) ⟨0, ⋯⟩) ⬝ᵥ (CM z).mulVec (c (i, (fun i => i) ⟨0, ⋯⟩)) = var ↑(i, (fun i => i) ⟨0, ⋯⟩).2
      · exact .inr (one_var z i 0)
      --> i : Fin N;  e : ↑v = c (i, (fun i => i) ⟨1, ⋯⟩) ⬝ᵥ (CM z).mulVec (c (i, (fun i => i) ⟨1, ⋯⟩))
      --> m : Measure.map (⇑(lf (c (i, (fun i => i) ⟨1, ⋯⟩)))) (dm ψ) = gaussianReal 0 v
      --> ⊢ c (i, (fun i => i) ⟨1, ⋯⟩) ⬝ᵥ (CM z).mulVec (c (i, (fun i => i) ⟨1, ⋯⟩)) = 0 ∨ c (i, (fun i => i) ⟨1, ⋯⟩) ⬝ᵥ (CM z).mulVec (c (i, (fun i => i) ⟨1, ⋯⟩)) = var ↑(i, (fun i => i) ⟨1, ⋯⟩).2
      · exact .inr (one_var z i 1)
      --> i : Fin N;  e : ↑v = c (i, (fun i => i) ⟨2, ⋯⟩) ⬝ᵥ (CM z).mulVec (c (i, (fun i => i) ⟨2, ⋯⟩))
      --> m : Measure.map (⇑(lf (c (i, (fun i => i) ⟨2, ⋯⟩)))) (dm ψ) = gaussianReal 0 v
      --> ⊢ c (i, (fun i => i) ⟨2, ⋯⟩) ⬝ᵥ (CM z).mulVec (c (i, (fun i => i) ⟨2, ⋯⟩)) = 0 ∨ c (i, (fun i => i) ⟨2, ⋯⟩) ⬝ᵥ (CM z).mulVec (c (i, (fun i => i) ⟨2, ⋯⟩)) = var ↑(i, (fun i => i) ⟨2, ⋯⟩).2
      refine (n1 i).imp (fun h => ?_) fun h => ?_
      --> h : nx i = i  ⊢ c (i, (fun i => i) ⟨2, ⋯⟩) ⬝ᵥ (CM z).mulVec (c (i, (fun i => i) ⟨2, ⋯⟩)) = 0
      · simp [c, h, dif]
      --> h : z i - z (nx i) = (1, 0)
      --> ⊢ c (i, (fun i => i) ⟨2, ⋯⟩) ⬝ᵥ (CM z).mulVec (c (i, (fun i => i) ⟨2, ⋯⟩)) = var ↑(i, (fun i => i) ⟨2, ⋯⟩).2
      · simp [c, dif_var, h, var, re_eq, oz])
    --> this : IL (gaussianReal 0 v) (fun x => sin ((r a).an x) ^ 2) (dens (var ↑a.2) (fh ↑a.2) * (2 * var ↑a.2 / fh ↑a.2)) ∧ IL (gaussianReal 0 v) (fun x => (r a).d x ^ 2) (dens (var ↑a.2) (fh ↑a.2) * (1.01 / fw ↑a.2 * 2))
    rw [updf, div_eq_inv_mul (rexp _)]
    --> ⊢ IL (dm ψ) … ((√(2 * π * var ↑a.2))⁻¹ * rexp (-fh ↑a.2 ^ 2 / (2 * var ↑a.2)) * (2 * var ↑a.2 / fh ↑a.2)) ∧ IL (dm ψ) … ((√(2 * π * var ↑a.2))⁻¹ * rexp (-fh ↑a.2 ^ 2 / (2 * var ↑a.2)) * (1.01 / fw ↑a.2 * 2))
    exact ⟨this.1.map (by fun_prop) m, this.2.map (by fun_prop) m⟩
  refine ⟨cut r c, cut_sm r c, cut_neg r c, fun u => chi_one _, fun i => ?_, fun k K => ?_, fun {Q} A S u y p q => ?_⟩
  --> i : Fin N  ⊢ IL (dm ψ) (fun u => ∑ S, cut r c S u ^ 2 * nb S i) pbad
  · refine (IL.sum univ fun m => (T (i,m)).1).eq (fun u => ?_) (by rw [pbad, sum_range])
    --> u : Conf N  ⊢ ∑ i_1, sin ((r (i, i_1)).an ((lf (c (i, i_1))) u)) ^ 2 = ∑ S, cut r c S u ^ 2 * nb S i
    simp only [nb, mul_sum]; rw [sum_comm]; /-> ⊢ ∑ x, sin ((r (i, x)).an ((lf (c (i, x))) u)) ^ 2 = ∑ y, ∑ x, cut r c x u ^ 2 * bif x (i, y) then 1 else 0 -/ simp only [cut, chi_bad]
  --> k : ℝ;  K : IL ℙ (kd ψ) k
  --> ⊢ IL ℙ (fun u => ∑ S, kd (fun u => ψ u * cut r c S u) u) (k + ∑ a, (π ^ 2 / 4 * if ↑a.2 < 2 then 1 else 2) * (updf ↑a.2 * (1.01 / fw ↑a.2 * 2)))
  · simp only [cut_kd r c s]
    --> ⊢ IL ℙ (fun u => kd ψ u + ψ u ^ 2 * ∑ a, (π ^ 2 / 4 * ∑ e, c a e ^ 2) * (r a).d ((lf (c a)) u) ^ 2) …
    refine K.add (.dm (.sum _ fun a => ((T a).2.mul (π^2/4*∑ e, c a e^2)).eq (fun _ => rfl) ?_) s.continuous.measurable)
    --> a : Fin N × Fin 3  ⊢ (π ^ 2 / 4 * ∑ e, c a e ^ 2) * (updf ↑a.2 * (1.01 / fw ↑a.2 * 2)) ≤ …
    gcongr
    --> ⊢ 0 ≤ updf ↑a.2 * (1.01 / fw ↑a.2 * 2)
    · exact le_trans (by positivity) (T a).2.2
    --> ⊢ ∑ e, c a e ^ 2 ≤ if ↑a.2 < 2 then 1 else 2
    simp only [sq]; change c a ⬝ᵥ c a ≤ _
    --> ⊢ c a ⬝ᵥ c a ≤ if ↑a.2 < 2 then 1 else 2
    obtain ⟨i, k⟩ := a; fin_cases k <;> simp [c, dif]
    --> i : Fin N  ⊢ 1 ≤ 2 + (Pi.single (i, 0) 1 (nx i, 0) - 1) + Pi.single (nx i, 0) 1 (i, 0)
    simp only [Pi.single_apply]; /-> ⊢ 1 ≤ 2 + ((if (nx i, 0) = (i, 0) then 1 else 0) - 1) + if (i, 0) = (nx i, 0) then 1 else 0 -/ split_ifs <;> norm_num
  --> Q : Conf N → ℝ;  A : Anc Q;  S : Fl N;  u y : Conf N;  p : cut r c S u ≠ 0;  q : Q y ≠ 0
  --> ⊢ Ok z (blo 1) (bad S) (pick (bad S) (u, y))
  obtain ⟨h0, h1, h2, h3, h4, h5⟩ := H.f3
  --> h0 : fh 0 + fw 0 ≤ 76.18;  h1 : fh 1 + fw 1 ≤ blo 1;  h2 : fh 2 + fw 2 ≤ 76.18;  h3 : blo 1 ≤ 65.97
  --> h4 : bhi 0 ≤ 38.09;  h5 : bhi 1 ≤ 65.97
  have G (i) (h : bad S i = false) : |u i 0| < 76.18 ∧ |u i 1| < blo 1 ∧ |u i 0 - u (nx i) 0| < 76.18 := by
    have k (m) (e : S (i,m) = false) := (r (i,m)).good (x := lf (c (i,m)) u) (by simpa [e, tr] using prod_ne_zero_iff.1 p (i,m) (mem_univ _))
    --> k : ∀ (m : Fin 3), S (i, m) = false → |(lf (c (i, m))) u| < fh ↑(i, m).2 + fw ↑(i, m).2
    simp only [bad, Bool.or_eq_false_iff] at h
    --> h : (S (i, 0) = false ∧ S (i, 1) = false) ∧ S (i, 2) = false
    rw [← lf_dif, ← lf_one i 0, ← lf_one i 1]
    --> ⊢ |(lf (Pi.single (i, 0) 1)) u| < 76.18 ∧ |(lf (Pi.single (i, 1) 1)) u| < blo 1 ∧ |(lf (dif i (nx i) 0)) u| < 76.18
    exact ⟨(k 0 h.1.1).trans_le h0, (k 1 h.1.2).trans_le h1, (k 2 h.2).trans_le h2⟩
  have B := A.sup y q
  --> B : ∀ (i : Fin N) (k : Fin 2), blo ↑k < |(y i).ofLp k| ∧ |(y i).ofLp k| < bhi ↑k
  refine ⟨fun i => ?_, fun i => ?_, fun i => ?_, fun i j a b e => ?_⟩
  --> i : Fin N  ⊢ |(pick (bad S) (u, y) i).ofLp 0| < bif bad S i then 38.09 else 76.18
  · unfold pick; cases h : bad S i; /-> h : bad S i = false  ⊢ |(bif false then (u, y).2 i else (u, y).1 i).ofLp 0| < bif false then 38.09 else 76.18 -/ exacts [(G i h).1, (B i 0).2.trans_le h4]
  --> i : Fin N  ⊢ |(pick (bad S) (u, y) i).ofLp 1| < 65.97
  · unfold pick; cases h : bad S i; /-> h : bad S i = false  ⊢ |(bif false then (u, y).2 i else (u, y).1 i).ofLp 1| < 65.97 -/ exacts [(G i h).2.1.trans_le h3, (B i 1).2.trans_le h5]
  --> i : Fin N  ⊢ bad S i = decide (blo 1 < |(pick (bad S) (u, y) i).ofLp 1|)
  · unfold pick; symm; cases h : bad S i; /-> h : bad S i = false  ⊢ decide (blo 1 < |(bif false then (u, y).2 i else (u, y).1 i).ofLp 1|) = false -/ exacts [decide_eq_false (G i h).2.1.not_gt, decide_eq_true (B i 1).1]
  --> i j : Fin N;  a : bad S i = false;  b : bad S j = false;  e : z i - z j = (1, 0)
  --> ⊢ |(pick (bad S) (u, y) i).ofLp 0 - (pick (bad S) (u, y) j).ofLp 0| < 76.18
  · simp only [pick, a, b, cond_false]; rw [n2 i j e]; /-> ⊢ |(u i).ofLp 0 - (u (nx i)).ofLp 0| < 76.18 -/ exact (G i a).2.2
lemma g_neg (t x) : g t (-x) = g t x := by simp [g]
section
variable {z : Fin N → ℤ × ℤ} {ψ Q : Conf N → ℝ} {χ : Fl N → Conf N → ℝ} {t : ℝ}
lemma Anc.int (A : Anc Q) (t) {f : Conf N → Space} (c : Continuous f) : Integrable fun y => Q y^2 * g t (f y) :=
  (integrable_of_integral_eq_one A.one).mul_bdd (c := 1) (by fun_prop) (by simp [g_le])
lemma Anc.le (A : Anc Q) {f : Conf N → ℝ} {c} (n : ∀ y, 0 ≤ f y) (h : ∀ y, Q y ≠ 0 → f y ≤ c) : ∫ y, Q y^2 * f y ≤ c := by
  refine (integral_mono_of_nonneg (ae_of_all _ fun y => mul_nonneg (sq_nonneg _) (n y)) ((integrable_of_integral_eq_one A.one).mul_const c) (ae_of_all _ fun y => ?_)).trans (by rw [integral_mul_const, A.one, one_mul])
  --> y : Conf N  ⊢ (fun y => Q y ^ 2 * f y) y ≤ (fun x => Q x ^ 2 * c) y
  by_cases k : Q y = 0
  --> k : Q y = 0
  · simp [k]
  --> k : ¬Q y = 0
  exact mul_le_mul_of_nonneg_left (h y k) (sq_nonneg _)
def hS (Q : Conf N → ℝ) (t : ℝ) (R : Space) (i j : Fin N) (b : Fin N → Bool) (u : Conf N) := ∫ y, Q y^2 * g t (R + (pick b (u,y) i - pick b (u,y) j))
lemma hS_flat (A : Anc Q) (ht : 0 < t) (R) {i j} (ij : j ≠ i) {b : Fin N → Bool} (h : b i ∨ b j) (u) : hS Q t R i j b u ≤ qsup*(π/t^2) := by
  have c (j) : Continuous fun s : Space => bif b j then s else u j := by cases b j; /-> ⊢ Continuous fun s => bif false then s else u j -/ exacts [continuous_const, continuous_id]
  rcases h with h | h
  --> h : b i = true
  · refine le_trans (le_of_eq ?_) (A.flat t ht i j ij _ ((c j).fun_sub (continuous_const (y := R))))
    --> ⊢ hS Q t R i j b u = ∫ (x : Conf N), Q x ^ 2 * g t (x i - ((bif b j then x j else u j) - R))
    simp only [hS, pick, h, cond_true]; congr 1; ext; congr 2; /-> ⊢ R + (x✝ i - bif b j then x✝ j else u j) = x✝ i - ((bif b j then x✝ j else u j) - R) -/ abel
  --> h : b j = true
  · refine le_trans (le_of_eq ?_) (A.flat t ht j i ij.symm _ ((c i).fun_add (continuous_const (y := R))))
    --> ⊢ hS Q t R i j b u = ∫ (x : Conf N), Q x ^ 2 * g t (x j - ((bif b i then x i else u i) + R))
    simp only [hS, pick, h, cond_true]; congr 1; ext; rw [← g_neg]; congr 2; /-> ⊢ -(R + ((bif b i then x✝ i else u i) - x✝ j)) = x✝ j - ((bif b i then x✝ i else u i) + R) -/ abel
lemma hS_bad (H : FU) (A : Anc Q) (ht : 0 < t) (R) {i j} (ij : j ≠ i) : ∃ c ≥ 0, ∃ d ≥ 0, c*(pbad+pbad)+d*(6400*rexp (-12.5)) = eC t * env (eS t) (eW t 114.27) (eW t 131.94) R + eD t * env t 0 0 R ∧
    ∀ (b : Fin N → Bool) u, b i ∨ b j → (∀ y, Q y ≠ 0 → Ok z (blo 1) b (pick b (u,y))) →
    hS Q t R i j b u + hS Q t R i j b (-u) ≤ g t (R+(u i-u j)) + g t (R+((-u) i-(-u) j)) + 2*c + d*(T2 (u i)+T2 (u j)) + d*(T2 ((-u) i)+T2 ((-u) j)) := by
  have ng (t b u) : hS Q t R i j b (-u) = ∫ y, Q y^2 * g t (R + -(pick b (u,y) i - pick b (u,y) j)) := by
    rw [hS, ← integral_neg_eq_self]; congr 1; ext y; rw [A.ev]; congr 3
    --> y : Conf N  ⊢ pick b (-u, -y) i - pick b (-u, -y) j = -(pick b (u, y) i - pick b (u, y) j)
    unfold pick; /-> ⊢ ((bif b i then (-u, -y).2 i else (-u, -y).1 i) - bif b j then (-u, -y).2 j else (-u, -y).1 j) = -((bif b i then (u, y).2 i else (u, y).1 i) - bif b j then (u, y).2 j else (u, y).1 j) -/ cases b i <;> cases b j <;> simp <;> abel
  by_cases h : t ≤ tT <;> simp only [eC, eD, eS, eW, h, if_true, if_false]
  --> h : t ≤ tT
  --> ⊢ ∃ c ≥ 0, ∃ d ≥ 0, … = t ^ 2 * (2 * pbad * 324824 + 6400 * rexp (-12.5)) * env (t / 2) 0 0 R + 0 * env t 0 0 R ∧ …
  · have g0 := g_pos (t/2) R
    --> g0 : 0 < g (t / 2) R
    refine ⟨t^2*g (t/2) R*324824, by positivity, t^2*g (t/2) R, by positivity, by rw [env0]; ring, fun b u _ o => ?_⟩
    --> b : Fin N → Bool;  u : Conf N;  x✝ : b i = true ∨ b j = true
    --> o : ∀ (y : Conf N), Q y ≠ 0 → Ok z (blo 1) b (pick b (u, y))
    --> ⊢ … ≤ … + 2 * (t ^ 2 * g (t / 2) R * 324824) + t ^ 2 * g (t / 2) R * (T2 (u i) + T2 (u j)) + t ^ 2 * g (t / 2) R * (T2 ((-u) i) + T2 ((-u) j))
    rw [ng, hS, ← integral_add (A.int t (by fun_prop)) (A.int t (by fun_prop))]
    --> ⊢ ∫ (a : Conf N), Q a ^ 2 * g t (R + (pick b (u, a) i - pick b (u, a) j)) + Q a ^ 2 * g t (R + -(pick b (u, a) i - pick b (u, a) j)) ≤ …
    simp only [← mul_add (Q _^2)]
    --> ⊢ ∫ (a : Conf N), Q a ^ 2 * (… + …) ≤ …
    refine A.le (fun _ => (add_pos (g_pos ..) (g_pos ..)).le) fun y q => ?_
    --> y : Conf N;  q : Q y ≠ 0
    --> ⊢ g t (R + (pick b (u, y) i - pick b (u, y) j)) + g t (R + -(pick b (u, y) i - pick b (u, y) j)) ≤ …
    have w := norm_sub_le_of_le ((o y q).norm i) ((o y q).norm j)
    --> w : ‖pick b (u, y) i - pick b (u, y) j‖ ≤ 101 + 101
    have t1 : t*(101+101) ≤ 1/4 := by linarith [H.f0.2.2.2.1]
    have a := (abs_le.1 (taylor ht t1 R w)).2
    --> a : g t (R + (pick b (u, y) i - pick b (u, y) j)) - g t R + 2 * t ^ 2 * g t R * ⟪R, pick b (u, y) i - pick b (u, y) j⟫ ≤ 6 * (t * (101 + 101)) ^ 2 * g (t / 2) R
    have b := (abs_le.1 (taylor ht t1 R ((norm_neg _).trans_le w))).2
    --> x✝ : b✝ i = true ∨ b✝ j = true;  o : ∀ (y : Conf N), Q y ≠ 0 → Ok z (blo 1) b✝ (pick b✝ (u, y))
    --> w : ‖pick b✝ (u, y) i - pick b✝ (u, y) j‖ ≤ 101 + 101
    --> a : g t (R + (pick b✝ (u, y) i - pick b✝ (u, y) j)) - g t R + 2 * t ^ 2 * g t R * ⟪R, pick b✝ (u, y) i - pick b✝ (u, y) j⟫ ≤ …
    --> b : g t (R + -(pick b✝ (u, y) i - pick b✝ (u, y) j)) - g t R + 2 * t ^ 2 * g t R * ⟪R, -(pick b✝ (u, y) i - pick b✝ (u, y) j)⟫ ≤ 6 * (t * (101 + 101)) ^ 2 * g (t / 2) R
    --> ⊢ g t (R + (pick b✝ (u, y) i - pick b✝ (u, y) j)) + g t (R + -(pick b✝ (u, y) i - pick b✝ (u, y) j)) ≤ …
    have c (x y) : g t R*(1-2*t^2*⟪R,x-y⟫) ≤ g t (R+(x-y)) + t^2*g (t/2) R*(80000+(T2 x+T2 y)) := by
      have k : g t R ≤ g (t/2) R := by simp only [g, exp_le_exp]; linarith [sq_nonneg (t*‖R‖)]
      have := g_pos t R
      --> this : 0 < g t R
      grw [← T2_ge, ← k, g_add, ← add_one_le_exp]; /-> ⊢ … ≤ g t R * (-(2 * t ^ 2 * ⟪R, x - y⟫ + t ^ 2 * ‖x - y‖ ^ 2) + 1) + t ^ 2 * g t R * ‖x - y‖ ^ 2 -/ linarith
    have c1 := c (u i) (u j); have c2 := c (-u i) (-u j)
    --> c1 : g t R * (1 - 2 * t ^ 2 * ⟪R, u i - u j⟫) ≤ g t (R + (u i - u j)) + t ^ 2 * g (t / 2) R * (80000 + (T2 (u i) + T2 (u j)))
    --> c2 : g t R * (1 - 2 * t ^ 2 * ⟪R, -u i - -u j⟫) ≤ g t (R + (-u i - -u j)) + t ^ 2 * g (t / 2) R * (80000 + (T2 (-u i) + T2 (-u j)))
    simp only [inner_neg_right, inner_sub_right, Pi.neg_apply] at a b c1 c2 ⊢
    --> a : … + 2 * t ^ 2 * g t R * (⟪R, pick b✝ (u, y) i⟫ - ⟪R, pick b✝ (u, y) j⟫) ≤ …
    --> b : … + 2 * t ^ 2 * g t R * -(⟪R, pick b✝ (u, y) i⟫ - ⟪R, pick b✝ (u, y) j⟫) ≤ …
    --> c1 : g t R * (1 - 2 * t ^ 2 * (⟪R, u i⟫ - ⟪R, u j⟫)) ≤ …
    --> c2 : g t R * (1 - 2 * t ^ 2 * (-⟪R, u i⟫ - -⟪R, u j⟫)) ≤ …
    --> ⊢ … ≤ g t (R + (u i - u j)) + g t (R + (-u i - -u j)) + 2 * (t ^ 2 * g (t / 2) R * 324824) + … + t ^ 2 * g (t / 2) R * (T2 (-u i) + T2 (-u j))
    linear_combination a+b+c1+c2
  --> h : ¬t ≤ tT
  --> ⊢ ∃ c ≥ 0, ∃ d ≥ 0, … = (2 * pbad * if t ≤ tU then 0.5 else qsup * (π / (0.96 * t) ^ 2)) * env (if t ≤ tU then t else 0.28 * t) 114.27 131.94 R + (2 * pbad * if t ≤ tU then 0.5 else 0) * env t 0 0 R ∧ …
  have q0 := H.f6.2.1
  --> q0 : 0 ≤ qsup
  have n1 := env_nn (if t ≤ tU then t else 0.28*t) 114.27 131.94 R; have n2 := env_nn t 0 0 R
  --> n1 : 0 ≤ env (if t ≤ tU then t else 0.28 * t) 114.27 131.94 R;  n2 : 0 ≤ env t 0 0 R
  refine ⟨(if t ≤ tU then 0.5 else qsup*(π/(0.96*t)^2)) * env (if t ≤ tU then t else 0.28*t) 114.27 131.94 R + (if t ≤ tU then 0.5 else 0) * env t 0 0 R, by positivity, 0, le_rfl, by ring, fun b u B o => ?_⟩
  --> b : Fin N → Bool;  u : Conf N;  B : b i = true ∨ b j = true
  --> o : ∀ (y : Conf N), Q y ≠ 0 → Ok z (blo 1) b (pick b (u, y))
  --> ⊢ … ≤ … + 2 * ((if t ≤ tU then 0.5 else qsup * (π / (0.96 * t) ^ 2)) * env (if t ≤ tU then t else 0.28 * t) 114.27 131.94 R + (if t ≤ tU then 0.5 else 0) * env t 0 0 R) + 0 * (T2 (u i) + T2 (u j)) + 0 * (T2 ((-u) i) + T2 ((-u) j))
  have k {w : Conf N → Space} (cw : Continuous w) (f : ∫ y, Q y^2*g (0.96*t) (R+w y) ≤ qsup*(π/(0.96*t)^2)) (e : ∀ y, Q y ≠ 0 → |w y 0| ≤ 114.27 ∧ |w y 1| ≤ 131.94) : ∫ y, Q y^2*g t (R+w y) ≤ qsup*(π/(0.96*t)^2) * env (0.28*t) 114.27 131.94 R := by
    have := env_nn (0.28*t) 114.27 131.94 R
    --> this : 0 ≤ env (0.28 * t) 114.27 131.94 R
    grw [← f, ← integral_mul_const]
    --> ⊢ … ≤ ∫ (a : Conf N), Q a ^ 2 * g (0.96 * t) (R + w a) * env (0.28 * t) 114.27 131.94 R
    refine integral_mono (A.int _ (by fun_prop)) ((A.int _ (by fun_prop)).mul_const _) fun y => ?_
    --> y : Conf N
    --> ⊢ Q y ^ 2 * g t (R + w y) ≤ Q y ^ 2 * g (0.96 * t) (R + w y) * env (0.28 * t) 114.27 131.94 R
    by_cases q : Q y = 0
    --> q : Q y = 0
    · simp [q]
    --> q : ¬Q y = 0
    have := g_pos (0.96*t) (R+w y)
    --> this : 0 < g (0.96 * t) (R + w y)
    dsimp only; grw [← g_env (e y q).1 (e y q).2]
    --> ⊢ Q y ^ 2 * g t (R + w y) ≤ Q y ^ 2 * g (0.96 * t) (R + w y) * g (0.28 * t) (R + w y)
    simp only [g, mul_assoc (Q y^2), ← exp_add]; gcongr 2; /-> ⊢ -t ^ 2 * ‖R + w y‖ ^ 2 ≤ -(0.96 * t) ^ 2 * ‖R + w y‖ ^ 2 + -(0.28 * t) ^ 2 * ‖R + w y‖ ^ 2 -/ linarith
  have e (y) (q : Q y ≠ 0) : |(pick b (u,y) i - pick b (u,y) j) 0| ≤ 114.27 ∧ |(pick b (u,y) i - pick b (u,y) j) 1| ≤ 131.94 := by
    have o := o y q
    --> o : Ok z (blo 1) b (pick b (u, y))
    simp only [PiLp.sub_apply]
    --> ⊢ |(pick b (u, y) i).ofLp 0 - (pick b (u, y) j).ofLp 0| ≤ 114.27 ∧ |(pick b (u, y) i).ofLp 1 - (pick b (u, y) j).ofLp 1| ≤ 131.94
    refine ⟨(abs_sub _ _).trans ?_, (abs_sub _ _).trans (by linarith [o.y i, o.y j])⟩
    --> ⊢ |(pick b (u, y) i).ofLp 0| + |(pick b (u, y) j).ofLp 0| ≤ 114.27
    grw [o.x i, o.x j]; revert B; /-> ⊢ b i = true ∨ b j = true → ((bif b i then 38.09 else 76.18) + bif b j then 38.09 else 76.18) ≤ 114.27 -/ cases b i <;> cases b j <;> norm_num
  split_ifs
  --> h✝ : t ≤ tU
  --> ⊢ … ≤ … + 2 * (0.5 * env t 114.27 131.94 R + 0.5 * env t 0 0 R) + 0 * (T2 (u i) + T2 (u j)) + 0 * (T2 ((-u) i) + T2 ((-u) j))
  · rw [ng, hS, ← integral_add (A.int t (by fun_prop)) (A.int t (by fun_prop))]
    --> ⊢ ∫ (a : Conf N), Q a ^ 2 * g t (R + (pick b (u, a) i - pick b (u, a) j)) + Q a ^ 2 * g t (R + -(pick b (u, a) i - pick b (u, a) j)) ≤ …
    simp only [← mul_add (Q _^2)]
    --> ⊢ ∫ (a : Conf N), Q a ^ 2 * (… + …) ≤ …
    refine A.le (fun _ => (add_pos (g_pos ..) (g_pos ..)).le) fun y q => ?_
    --> y : Conf N;  q : Q y ≠ 0
    --> ⊢ g t (R + (pick b (u, y) i - pick b (u, y) j)) + g t (R + -(pick b (u, y) i - pick b (u, y) j)) ≤ …
    have e := e y q
    --> e : |(pick b (u, y) i - pick b (u, y) j).ofLp 0| ≤ 114.27 ∧ |(pick b (u, y) i - pick b (u, y) j).ofLp 1| ≤ 131.94
    generalize pick b (u,y) i - pick b (u,y) j = w at e ⊢
    --> w : Space;  e : |w.ofLp 0| ≤ 114.27 ∧ |w.ofLp 1| ≤ 131.94  ⊢ g t (R + w) + g t (R + -w) ≤ …
    have a1 := g_env (t := t) (R := R) e.1 e.2
    --> a1 : g t (R + w) ≤ env t 114.27 131.94 R
    have a2 : g t (R + -w) ≤ env t 114.27 131.94 R := g_env (by simpa using e.1) (by simpa using e.2)
    have a3 (w) (h : 0 ≤ ⟪R,w⟫) : g t (R+w) ≤ env t 0 0 R := by
      rw [env0, g_add]; /-> ⊢ g t R * rexp (-(2 * t ^ 2 * ⟪R, w⟫ + t ^ 2 * ‖w‖ ^ 2)) ≤ g t R -/ exact mul_le_of_le_one_right (g_pos ..).le (exp_le_one_iff.2 (neg_nonpos.2 (by positivity)))
    have := g_pos t (R+(u i-u j)); have := g_pos t (R+((-u) i-(-u) j))
    --> this✝ : 0 < g t (R + (u i - u j));  this : 0 < g t (R + ((-u) i - (-u) j))
    rcases le_total 0 ⟪R,w⟫ with h | h
    --> h : 0 ≤ ⟪R, w⟫
    · linarith [a3 w h]
    --> h : ⟪R, w⟫ ≤ 0
    · linarith [a3 (-w) (by simpa using h)]
  --> h✝ : ¬t ≤ tU
  --> ⊢ … ≤ … + 2 * (qsup * (π / (0.96 * t) ^ 2) * env (0.28 * t) 114.27 131.94 R + 0 * env t 0 0 R) + 0 * (T2 (u i) + T2 (u j)) + 0 * (T2 ((-u) i) + T2 ((-u) j))
  have f := hS_flat A (t := 0.96*t) (by positivity) R ij B
  --> f : ∀ (u : Conf N), hS Q (0.96 * t) R i j b u ≤ qsup * (π / (0.96 * t) ^ 2)
  have k1 := k (by fun_prop) (f u) e
  --> k1 : ∫ (y : Conf N), Q y ^ 2 * g t (R + (pick b (u, y) i - pick b (u, y) j)) ≤ qsup * (π / (0.96 * t) ^ 2) * env (0.28 * t) 114.27 131.94 R
  have k2 := k (by fun_prop) ((ng ..).symm.trans_le (f (-u))) (by simpa only [PiLp.neg_apply, abs_neg] using e)
  --> k2 : ∫ (y : Conf N), Q y ^ 2 * g t (R + -(pick b (u, y) i - pick b (u, y) j)) ≤ qsup * (π / (0.96 * t) ^ 2) * env (0.28 * t) 114.27 131.94 R
  rw [ng, hS]; /-> ⊢ (∫ (y : Conf N), Q y ^ 2 * g t (R + (pick b (u, y) i - pick b (u, y) j))) + ∫ (y : Conf N), Q y ^ 2 * g t (R + -(pick b (u, y) i - pick b (u, y) j)) ≤ … -/ linarith [g_pos t (R+(u i-u j)), g_pos t (R+((-u) i-(-u) j))]
structure Trial (z : Fin N → ℤ × ℤ) (ψ Q : Conf N → ℝ) (χ : Fl N → Conf N → ℝ) : Prop where
  H : FU
  zi : z.Injective
  sm : Sm ψ
  ev : ∀ u, ψ (-u) = ψ u
  one : ∫ u, ψ u^2 = 1
  L : Law (CM z) (dm ψ)
  kin : IL volume (kd ψ) (1/4*∑ e : Ix N, kap e.2)
  A : Anc Q
  C : Cut z ψ χ
def Psi (ψ Q : Conf N → ℝ) (χ : Fl N → Conf N → ℝ) (S : Fl N) (p : Conf N × Conf N) := ψ p.1 * χ S p.1 * Q p.2
variable (T : Trial z ψ Q χ)
include T
lemma Trial.psm (S) : Sm (Psi ψ Q χ S) := ((T.sm.mul (T.C.sm S)).comp contDiff_fst).mul (T.A.sm.comp contDiff_snd)
lemma Trial.tot : ∫ p, ∑ S, Psi ψ Q χ S p^2 = 1 := by
  simp only [Psi, mul_pow, ← sum_mul, ← mul_sum, T.C.one, mul_one]
  --> ⊢ ∫ (p : Conf N × Conf N), ψ p.1 ^ 2 * Q p.2 ^ 2 = 1
  exact (integral_prod_mul (ψ ·^2) (Q ·^2)).trans (by rw [T.one, T.A.one, mul_one])
lemma Trial.int (S) : Integrable (Psi ψ Q χ S ·^2) :=
  (IL.mono ⟨integrable_of_integral_eq_one T.tot, le_rfl⟩ ((T.psm S).continuous.fun_pow 2).measurable (fun _ => sq_nonneg _) fun p => single_le_sum (f := (Psi ψ Q χ · p^2)) (fun _ _ => sq_nonneg _) (mem_univ S)).1
lemma Trial.pair (ht : 0 < t) {i j} (ij : j ≠ i) : IL volume (fun p => ∑ S, Psi ψ Q χ S p^2 * g t (lat (z i-z j) + (pick (bad S) p i - pick (bad S) p j))) (Gd t (z i-z j) + (eC t * env (eS t) (eW t 114.27) (eW t 131.94) (lat (z i-z j)) + eD t * env t 0 0 (lat (z i-z j)))) := by
  have m := T.sm.continuous.measurable
  --> m : Measurable ψ
  have := dm_prob m T.one
  --> this : IsProbabilityMeasure (dm ψ)
  obtain ⟨c, c0, d, d0, e, B⟩ := hS_bad (z := z) T.H T.A ht (lat (z i-z j)) ij
  --> c : ℝ;  c0 : c ≥ 0;  d : ℝ;  d0 : d ≥ 0
  --> e : c * (pbad + pbad) + d * (6400 * rexp (-12.5)) = eC t * env (eS t) (eW t 114.27) (eW t 131.94) (lat (z i - z j)) + eD t * env t 0 0 (lat (z i - z j))
  --> B : ∀ (b : Fin N → Bool) (u : Conf N), b i = true ∨ b j = true → (∀ (y : Conf N), Q y ≠ 0 → Ok z (blo 1) b (pick b (u, y))) → hS Q t (lat (z i - z j)) i j b u + hS Q t (lat (z i - z j)) i j b (-u) ≤ g t (lat (z i - z j) + (u i - u j)) + g t (lat (z i - z j) + ((-u) i - (-u) j)) + 2 * c + d * (T2 (u i) + T2 (u j)) + d * (T2 ((-u) i) + T2 ((-u) j))
  have K := ((T.L.pair ht i j).add ((((T.C.pb i).add (T.C.pb j)).mul c).add ((T.L.T T.H i j).mul d))).dm m
  --> K : IL ℙ (fun x => ψ x ^ 2 * (g t (lat (z i - z j) + (x i - x j)) + (c * (∑ S, χ S x ^ 2 * nb S i + ∑ S, χ S x ^ 2 * nb S j) + d * (T2 (x i) + T2 (x j))))) (Gd t (z i - z j) + (c * (pbad + pbad) + d * (6400 * rexp (-12.5))))
  rw [e] at K; generalize lat (z i-z j) = R at *
  --> R : Space;  e : … = eC t * env (eS t) (eW t 114.27) (eW t 131.94) R + eD t * env t 0 0 R
  --> B : ∀ (b : Fin N → Bool) (u : Conf N), b i = true ∨ b j = true → … → hS Q t R i j b u + hS Q t R i j b (-u) ≤ g t (R + (u i - u j)) + g t (R + ((-u) i - (-u) j)) + 2 * c + d * (T2 (u i) + T2 (u j)) + d * (T2 ((-u) i) + T2 ((-u) j))
  --> K : IL ℙ (fun x => ψ x ^ 2 * (g t (R + (x i - x j)) + …)) (Gd t (z i - z j) + (eC t * env (eS t) (eW t 114.27) (eW t 131.94) R + eD t * env t 0 0 R))
  --> ⊢ IL ℙ (fun p => ∑ S, Psi ψ Q χ S p ^ 2 * g t (R + …)) (Gd t (z i - z j) + (eC t * env (eS t) (eW t 114.27) (eW t 131.94) R + eD t * env t 0 0 R))
  have I : Integrable fun p => ∑ S, Psi ψ Q χ S p^2 * g t (R + (pick (bad S) p i - pick (bad S) p j)) := integrable_finset_sum _ fun S _ => (T.int S).mul_bdd (c := 1) (Continuous.aestronglyMeasurable (by fun_prop)) (by simp [g_le])
  refine ⟨I, (integral_prod _ I).trans_le (le_trans ?_ K.2)⟩
  --> ⊢ ∫ (x : Conf N) (y : Conf N), ∑ S, Psi ψ Q χ S (x, y) ^ 2 * g t (R + (pick (bad S) (x, y) i - pick (bad S) (x, y) j)) ≤ ∫ (x : Conf N), (fun x => ψ x ^ 2 * (g t (R + (x i - x j)) + (c * (∑ S, χ S x ^ 2 * nb S i + ∑ S, χ S x ^ 2 * nb S j) + d * (T2 (x i) + T2 (x j))))) x
  have sy {f k : Conf N → ℝ} (a : Integrable f) (b : Integrable k) (h : ∀ u, f u + f (-u) ≤ k u + k (-u)) : ∫ u, f u ≤ ∫ u, k u := by
    have := integral_mono (a.fun_add a.comp_neg) (b.fun_add b.comp_neg) h
    --> this : ∫ (x : Conf N), f x + f (-x) ∂ℙ ≤ ∫ (x : Conf N), k x + k (-x) ∂ℙ
    rw [integral_add a a.comp_neg, integral_add b b.comp_neg, integral_neg_eq_self, integral_neg_eq_self] at this; /-> this : ∫ (a : Conf N), f a ∂ℙ + ∫ (x : Conf N), f x ∂ℙ ≤ ∫ (a : Conf N), k a ∂ℙ + ∫ (x : Conf N), k x ∂ℙ -/ linarith
  refine sy I.integral_prod_left K.1 fun u => ?_
  --> u : Conf N  ⊢ (long)
  have E (u) : ∫ y, ∑ S, Psi ψ Q χ S (u,y)^2 * g t (R + (pick (bad S) (u,y) i - pick (bad S) (u,y) j)) = ψ u^2 * ∑ S, χ S u^2 * hS Q t R i j (bad S) u := by
    simp only [Psi, mul_pow, mul_assoc, ← mul_sum, integral_const_mul]
    --> ⊢ ψ u ^ 2 * ∫ (a : Conf N), ∑ i_1, χ i_1 u ^ 2 * (Q a ^ 2 * g t (R + (pick (bad i_1) (u, a) i - pick (bad i_1) (u, a) j))) = …
    rw [integral_finset_sum _ fun S _ => (T.A.int t (by fun_prop)).const_mul _]; /-> ⊢ ψ u ^ 2 * ∑ i_1, ∫ (a : Conf N), … = … -/ simp only [integral_const_mul, hS]
  have P (S) : χ S u^2*(hS Q t R i j (bad S) u + hS Q t R i j (bad S) (-u)) ≤ χ S u^2*(g t (R+(u i-u j)) + g t (R+((-u) i-(-u) j)) + d*(T2 (u i)+T2 (u j)) + d*(T2 ((-u) i)+T2 ((-u) j))) + 2*c*(χ S u^2*nb S i+χ S u^2*nb S j) := by
    by_cases x : χ S u = 0
    --> x : χ S u = 0
    · simp [x]
    --> x : ¬χ S u = 0
    have a := nb0 S i; have b := nb0 S j
    --> a : 0 ≤ nb S i;  b : 0 ≤ nb S j
    by_cases h : bad S i ∨ bad S j
    --> h : bad S i = true ∨ bad S j = true
    · have n : 1 ≤ nb S i + nb S j := by rcases h with h | h <;> linarith [nb1 _ _ h]
      linear_combination χ S u^2*(B _ u h (fun y q => T.C.ok T.A x q) + 2*c*n)
    --> h : ¬(bad S i = true ∨ bad S j = true)
    simp only [not_or, Bool.not_eq_true] at h
    --> h : bad S i = false ∧ bad S j = false
    simp only [hS, pick, h, cond_false, integral_mul_const, T.A.one, one_mul]
    --> ⊢ χ S u ^ 2 * (g t (R + (u i - u j)) + g t (R + ((-u) i - (-u) j))) ≤ …
    refine le_add_of_le_of_nonneg ?_ (by positivity); gcongr 1
    --> ⊢ … ≤ g t (R + (u i - u j)) + g t (R + ((-u) i - (-u) j)) + d * (T2 (u i) + T2 (u j)) + d * (T2 ((-u) i) + T2 ((-u) j))
    rw [add_assoc _ (d*_)]; /-> ⊢ … ≤ … + (d * (T2 (u i) + T2 (u j)) + d * (T2 ((-u) i) + T2 ((-u) j))) -/ exact le_add_of_nonneg_right (by unfold T2 T1; positivity)
  have := sum_le_sum (s := univ) fun S _ => P S
  --> this : ∑ i_1, χ i_1 u ^ 2 * (hS Q t R i j (bad i_1) u + hS Q t R i j (bad i_1) (-u)) ≤ ∑ i_1, (χ i_1 u ^ 2 * (g t (R + (u i - u j)) + g t (R + ((-u) i - (-u) j)) + d * (T2 (u i) + T2 (u j)) + d * (T2 ((-u) i) + T2 ((-u) j))) + 2 * c * (χ i_1 u ^ 2 * nb i_1 i + χ i_1 u ^ 2 * nb i_1 j))
  --> ⊢ (long)
  simp only [sum_add_distrib, ← sum_mul, ← mul_sum, T.C.one, mul_add (χ _ _^2)] at this
  --> this : ∑ x, χ x u ^ 2 * hS Q t R i j (bad x) u + ∑ x, χ x u ^ 2 * hS Q t R i j (bad x) (-u) ≤ 1 * g t (R + (u i - u j)) + 1 * g t (R + ((-u) i - (-u) j)) + 1 * (d * (T2 (u i) + T2 (u j))) + 1 * (d * (T2 ((-u) i) + T2 ((-u) j))) + 2 * c * (∑ x, χ x u ^ 2 * nb x i + ∑ x, χ x u ^ 2 * nb x j)
  --> ⊢ (long)
  simp only [E, T.ev, T.C.ev]; /-> ⊢ ψ u ^ 2 * ∑ S, χ S u ^ 2 * hS Q t R i j (bad S) u + ψ u ^ 2 * ∑ x, χ x u ^ 2 * hS Q t R i j (bad x) (-u) ≤ ψ u ^ 2 * (g t (R + (u i - u j)) + (c * (∑ S, χ S u ^ 2 * nb S i + ∑ S, χ S u ^ 2 * nb S j) + d * (T2 (u i) + T2 (u j)))) + ψ u ^ 2 * (g t (R + ((-u) i - (-u) j)) + (c * (∑ S, χ S u ^ 2 * nb S i + ∑ S, χ S u ^ 2 * nb S j) + d * (T2 ((-u) i) + T2 ((-u) j)))) -/ linear_combination ψ u^2*this
lemma Trial.so (ht : 0 < t) {c} (h : SL (Gd t) c) : IL volume (fun p => ∑ S, Psi ψ Q χ S p^2 * So t (lat ∘ z + pick (bad S) p)) (N*(c + eC t * LS (eS t) (eW t 114.27) (eW t 131.94) + eD t * LS t 0 0 - 1)) := by
  have p0 := T.H.f6.1; have q0 := T.H.f6.2.1
  --> p0 : 0 ≤ pbad;  q0 : 0 ≤ qsup
  have e0 : 0 ≤ eC t := by unfold eC; /-> ⊢ 0 ≤ if t ≤ tT then t ^ 2 * (2 * pbad * 324824 + 6400 * rexp (-12.5)) else 2 * pbad * if t ≤ tU then 0.5 else qsup * (π / (0.96 * t) ^ 2) -/ positivity
  have := IL.sum univ fun i => IL.sum (univ.erase i).attach fun j => T.pair ht (ne_of_mem_erase j.2)
  --> this : IL ℙ (fun x => ∑ i, ∑ i_1 ∈ (univ.erase i).attach, ∑ S, Psi ψ Q χ S x ^ 2 * g t (lat (z i - z ↑i_1) + (pick (bad S) x i - pick (bad S) x ↑i_1))) (∑ i, ∑ i_1 ∈ (univ.erase i).attach, (Gd t (z i - z ↑i_1) + (eC t * env (eS t) (eW t 114.27) (eW t 131.94) (lat (z i - z ↑i_1)) + eD t * env t 0 0 (lat (z i - z ↑i_1)))))
  refine this.eq (fun p => ?_) ?_
  --> p : Conf N × Conf N
  --> ⊢ ∑ i, ∑ i_1 ∈ (univ.erase i).attach, ∑ S, Psi ψ Q χ S p ^ 2 * g t (lat (z i - z ↑i_1) + (pick (bad S) p i - pick (bad S) p ↑i_1)) = …
  · simp only [So, off, mul_sum]; rw [sum_comm (s := (univ : Finset (Fl N)))]; refine sum_congr rfl fun i _ => ?_
    --> i : Fin N;  x✝ : i ∈ univ
    --> ⊢ … = ∑ x, ∑ i_1 ∈ univ.erase i, Psi ψ Q χ x p ^ 2 * g t ((lat ∘ z + pick (bad x) p) i - (lat ∘ z + pick (bad x) p) i_1)
    rw [sum_comm]; refine sum_congr rfl fun S _ => ?_
    --> S : Fl N;  x✝ : S ∈ univ
    --> ⊢ ∑ x ∈ (univ.erase i).attach, Psi ψ Q χ S p ^ 2 * g t (lat (z i - z ↑x) + (pick (bad S) p i - pick (bad S) p ↑x)) = ∑ i_1 ∈ univ.erase i, Psi ψ Q χ S p ^ 2 * g t ((lat ∘ z + pick (bad S) p) i - (lat ∘ z + pick (bad S) p) i_1)
    rw [← sum_attach (univ.erase i)]; congr! 3
    --> x✝ : ↥(univ.erase i);  a✝ : x✝ ∈ (univ.erase i).attach
    --> ⊢ lat (z i - z ↑x✝) + (pick (bad S) p i - pick (bad S) p ↑x✝) = (lat ∘ z + pick (bad S) p) i - (lat ∘ z + pick (bad S) p) ↑x✝
    simp [lat_sub]; /-> ⊢ lat (z i) - lat (z ↑x✝) + … = lat (z i) + pick (bad S) p i - (lat (z ↑x✝) + pick (bad S) p ↑x✝) -/ abel
  --> ⊢ ∑ i, ∑ i_1 ∈ (univ.erase i).attach, (Gd t (z i - z ↑i_1) + (eC t * env (eS t) (eW t 114.27) (eW t 131.94) (lat (z i - z ↑i_1)) + eD t * env t 0 0 (lat (z i - z ↑i_1)))) ≤ ↑N * …
  change ∑ i, ∑ j ∈ (univ.erase i).attach, (fun j => Gd t (z i-z j) + (eC t * env (eS t) (eW t 114.27) (eW t 131.94) (lat (z i-z j)) + eD t * env t 0 0 (lat (z i-z j)))) j.1 ≤ _
  --> ⊢ ∑ i, ∑ j ∈ (univ.erase i).attach, (fun j => Gd t (z i - z j) + (eC t * env (eS t) (eW t 114.27) (eW t 131.94) (lat (z i - z j)) + eD t * env t 0 0 (lat (z i - z j)))) ↑j ≤ …
  have a := h.all T.zi
  --> a : ∑ i, ∑ j, Gd t (z i - z j) ≤ ↑N * c
  have b := (env_sum (t := eS t) (u := eW t 114.27) (v := eW t 131.94) (by unfold eS; positivity) (by unfold eW; positivity) (by unfold eW; positivity)).all T.zi
  --> b : ∑ i, ∑ j, env (eS t) (eW t 114.27) (eW t 131.94) (lat (z i - z j)) ≤ ↑N * LS (eS t) (eW t 114.27) (eW t 131.94)
  refine (sum_congr rfl fun i _ => sum_attach _ fun j => Gd t (z i-z j) + (eC t * env (eS t) (eW t 114.27) (eW t 131.94) (lat (z i-z j)) + eD t * env t 0 0 (lat (z i-z j)))).trans_le ((off_eq _).trans_le ?_)
  --> ⊢ ∑ i, ∑ j, (Gd t (z i - z j) + …) - ∑ i, (Gd t (z i - z i) + (eC t * env (eS t) (eW t 114.27) (eW t 131.94) (lat (z i - z i)) + eD t * env t 0 0 (lat (z i - z i)))) ≤ …
  simp only [sum_add_distrib, ← mul_sum, sub_self, show Gd t 0 = 1 by simp [Gd, Re, GF, lat0, lat1], sum_const, card_univ, Fintype.card_fin, nsmul_eq_mul]
  --> ⊢ ∑ x, ∑ x_1, Gd t (z x - z x_1) + (eC t * ∑ i, ∑ i_1, env (eS t) (eW t 114.27) (eW t 131.94) (lat (z i - z i_1)) + eD t * ∑ i, ∑ i_1, env t 0 0 (lat (z i - z i_1))) - (↑N * 1 + (eC t * (↑N * env (eS t) (eW t 114.27) (eW t 131.94) (lat 0)) + eD t * (↑N * env t 0 0 (lat 0)))) ≤ …
  have e1 : 0 ≤ eD t := by unfold eD; /-> ⊢ 0 ≤ if t ≤ tT then 0 else 2 * pbad * if t ≤ tU then 0.5 else 0 -/ positivity
  linear_combination eD t*(env_sum ht le_rfl le_rfl).all T.zi+eD t*N*env_nn t 0 0 (lat 0)+a+eC t*b+eC t*N*env_nn (eS t) (eW t 114.27) (eW t 131.94) (lat 0)
lemma Trial.ss (ht : 0 < t) {s c : ℝ} (c0 : 0 ≤ c) (h : ∀ x : Conf N, SS s x ≤ c*SS t x) : IL volume (fun p => ∑ S, Psi ψ Q χ S p^2 * So s (lat ∘ z + pick (bad S) p)) (N*(c*sig t-1)) := by
  have C (S) := (T.psm S).continuous
  --> C : ∀ (S : Fl N), Continuous (Psi ψ Q χ S)
  refine ((((T.so ht (Gd_sum T.H ht)).mul c).add ⟨(integrable_of_integral_eq_one T.tot).const_mul (N*(c-1)), le_rfl⟩).mono (Continuous.measurable (by fun_prop)) (fun p => sum_nonneg fun _ _ => mul_nonneg (sq_nonneg _) (So_nn ..)) fun p => ?_).eq (fun _ => rfl) ?_
  --> p : Conf N × Conf N
  --> ⊢ ∑ i, Psi ψ Q χ i p ^ 2 * So s (lat ∘ z + pick (bad i) p) ≤ c * ∑ S, Psi ψ Q χ S p ^ 2 * So t (lat ∘ z + pick (bad S) p) + ↑N * (c - 1) * ∑ S, Psi ψ Q χ S p ^ 2
  · simp only [mul_sum, ← sum_add_distrib, So_eq]; gcongr 1 with S
    --> S : Fl N;  a✝ : S ∈ univ
    --> ⊢ Psi ψ Q χ S p ^ 2 * (SS s (lat ∘ z + pick (bad S) p) - ↑N) ≤ c * (Psi ψ Q χ S p ^ 2 * (SS t (lat ∘ z + pick (bad S) p) - ↑N)) + ↑N * (c - 1) * Psi ψ Q χ S p ^ 2
    linear_combination Psi ψ Q χ S p^2*h (lat ∘ z + pick (bad S) p)
  --> ⊢ c * (↑N * (iso t + near t + eC t * LS (eS t) (eW t 114.27) (eW t 131.94) + eD t * LS t 0 0 - 1)) + ∫ (x : Conf N × Conf N), ↑N * (c - 1) * ∑ S, Psi ψ Q χ S x ^ 2 ≤ ↑N * (c * sig t - 1)
  rw [integral_const_mul, T.tot, sig]; /-> ⊢ … + ↑N * (c - 1) * 1 ≤ ↑N * (c * (iso t + near t + eC t * LS (eS t) (eW t 114.27) (eW t 131.94) + eD t * LS t 0 0) - 1) -/ linarith
lemma Trial.pot : IL ((volume.restrict (Set.Ioi (node 0))).prod volume) (fun p => ∑ S, Psi ψ Q χ S p.2^2 * So p.1 (lat ∘ z + pick (bad S) p.2)) (N*upot) := by
  have C (S) := (T.psm S).continuous
  --> C : ∀ (S : Fl N), Continuous (Psi ψ Q χ S)
  set f := fun p : ℝ × Conf N × Conf N => ∑ S, Psi ψ Q χ S p.2^2 * So p.1 (lat ∘ z + pick (bad S) p.2)
  --> ⊢ IL ((ℙ.restrict (Set.Ioi (node 0))).prod ℙ) f (↑N * upot)
  have m : Measurable f := Continuous.measurable (by fun_prop)
  have f0 (p) : 0 ≤ f p := sum_nonneg fun _ _ => mul_nonneg (sq_nonneg _) (So_nn ..)
  obtain ⟨-, -, n1, n2⟩ := T.H.f5
  --> n1 : 1 ≤ node uN;  n2 : ∀ i < uN, 0 < node i ∧ node i ≤ node (i + 1)
  suffices ∀ i ≤ uN, IL ((volume.restrict (Set.Ioi (node i))).prod volume) f (N*(upot - ∑ j ∈ range i, piece (node j) (node (j+1)))) by simpa using this 0 (by simp)
  intro i hi
  --> i : ℕ;  hi : i ≤ uN
  induction hi using Nat.decreasingInduction with
  | self =>
    --> ⊢ IL ((ℙ.restrict (Set.Ioi (node uN))).prod ℙ) f (↑N * (upot - ∑ j ∈ range uN, piece (node j) (node (j + 1))))
    have K := isq' (one_pos.trans_le n1) (N*utail)
    --> K : IntegrableOn (fun t => ↑N * utail / t ^ 2) (Set.Ioi (node uN)) ℙ ∧ ∫ (t : ℝ) in Set.Ioi (node uN), ↑N * utail / t ^ 2 = ↑N * utail / node uN
    refine IL.prod ⟨K.1, by rw [K.2, upot]; apply le_of_eq; ring⟩ m f0 (ae_restrict_of_forall_mem measurableSet_Ioi fun t ht => ?_)
    --> t : ℝ;  ht : t ∈ Set.Ioi (node uN)  ⊢ IL ℙ (fun y => f (t, y)) (↑N * utail / t ^ 2)
    have t1 := n1.trans (le_of_lt ht)
    --> t1 : 1 ≤ t
    have p0 := T.H.f6.1; have q0 := T.H.f6.2.1
    --> p0 : 0 ≤ pbad;  q0 : 0 ≤ qsup
    refine (T.so (by positivity) (Gd_tail T.H t1)).eq (fun _ => rfl) ?_
    --> ⊢ ↑N * (1 + (4 * ↑uM ^ 2 + LS 1e-2 0 0) / t ^ 2 + eC t * LS (eS t) (eW t 114.27) (eW t 131.94) + eD t * LS t 0 0 - 1) ≤ ↑N * utail / t ^ 2
    have a : ¬t ≤ tT := by linarith [T.H.f0.2.2.2.1]
    have b : ¬t ≤ tU := by linarith [T.H.f0.2.2.2.2]
    have c : LS (0.28*t) 114.27 131.94 ≤ LS 0.28 114.27 131.94 := by unfold LS; /-> ⊢ (1 + (2 * 114.27 + √π / (0.28 * t)) / 76.18) * (1 + (2 * 131.94 + √π / (0.28 * t)) / (38.09 * √3)) ≤ (1 + (2 * 114.27 + √π / 0.28) / 76.18) * (1 + (2 * 131.94 + √π / 0.28) / (38.09 * √3)) -/ gcongr <;> linarith
    simp only [eC, eD, eS, eW, a, b, if_false, utail]; grw [c]; apply le_of_eq; /-> ⊢ ↑N * (… + 2 * pbad * (qsup * (π / (0.96 * t) ^ 2)) * LS 0.28 114.27 131.94 + 2 * pbad * 0 * LS t 0 0 - 1) = ↑N * (4 * ↑uM ^ 2 + LS 1e-2 0 0 + 2 * pbad * qsup * π / 0.96 ^ 2 * LS 0.28 114.27 131.94) / t ^ 2 -/ ring
  | of_succ i hi ih =>
    --> hi : i < uN
    --> ih : IL ((ℙ.restrict (Set.Ioi (node (i + 1)))).prod ℙ) f (↑N * (upot - ∑ j ∈ range (i + 1), piece (node j) (node (j + 1))))
    obtain ⟨a0, ab⟩ := n2 i hi
    --> a0 : 0 < node i;  ab : node i ≤ node (i + 1)
    rw [sum_range_succ] at ih
    --> ih : IL … f (↑N * (upot - (∑ x ∈ range i, piece (node x) (node (x + 1)) + piece (node i) (node (i + 1)))))
    generalize node i = a at *; generalize node (i+1) = b at *
    --> a : ℝ;  a0 : 0 < a;  b : ℝ
    --> ih : IL ((ℙ.restrict (Set.Ioi b)).prod ℙ) f (↑N * (upot - (… + piece a b)));  ab : a ≤ b
    --> ⊢ IL ((ℙ.restrict (Set.Ioi a)).prod ℙ) f (↑N * (upot - ∑ j ∈ range i, piece (node j) (node (j + 1))))
    have P : IL ((volume.restrict (Set.Ioc a b)).prod volume) f (N*piece a b) := by
      have K (c d : ℝ) : IL (volume.restrict (Set.Ioc a b)) _ _ := ⟨(isq a0 ab c d).1.1, ((intervalIntegral.integral_of_le ab).symm.trans (isq a0 ab c d).2).le⟩
      --> K : ∀ (c d : ℝ), IL (ℙ.restrict (Set.Ioc a b)) (fun t => c + d / t ^ 2) (c * (b - a) + d * (1 / a - 1 / b))
      unfold piece; split_ifs
      --> h✝ : a < 25e-3
      --> ⊢ IL ((ℙ.restrict (Set.Ioc a b)).prod ℙ) f (↑N * (b ^ 2 * sig b * (1 / a - 1 / b) - (b - a)))
      · refine ((K (-N) (N*b^2*sig b)).prod m f0 (ae_restrict_of_forall_mem measurableSet_Ioc fun t ht => ?_)).eq (fun _ => rfl) (by linarith)
        --> t : ℝ;  ht : t ∈ Set.Ioc a b  ⊢ IL ℙ (fun y => f (t, y)) (-↑N + ↑N * b ^ 2 * sig b / t ^ 2)
        have t0 := a0.trans ht.1
        --> t0 : 0 < t
        refine (T.ss (a0.trans_le ab) (s := t) (c := b^2/t^2) (by positivity) fun x => ?_).eq (fun _ => rfl) (le_of_eq (by ring))
        --> x : Conf N  ⊢ SS t x ≤ b ^ 2 / t ^ 2 * SS b x
        field_simp; /-> ⊢ SS t x * t ^ 2 ≤ b ^ 2 * SS b x -/ linarith [SS_mono x t0 ht.2]
      --> h✝ : ¬a < 25e-3  ⊢ IL ((ℙ.restrict (Set.Ioc a b)).prod ℙ) f (↑N * ((sig a - 1) * (b - a)))
      · refine ((K (N*(sig a-1)) 0).prod m f0 (ae_restrict_of_forall_mem measurableSet_Ioc fun t ht => ?_)).eq (fun _ => rfl) (by linarith)
        --> t : ℝ;  ht : t ∈ Set.Ioc a b  ⊢ IL ℙ (fun y => f (t, y)) (↑N * (sig a - 1) + 0 / t ^ 2)
        refine (T.ss a0 (s := t) zero_le_one fun x => ?_).eq (fun _ => rfl) (le_of_eq (by ring))
        --> x : Conf N  ⊢ SS t x ≤ 1 * SS a x
        simp only [one_mul, SS, g, neg_mul]; gcongr; /-> x : Fin N;  a✝¹ : x ∈ univ;  j : Fin N;  a✝ : j ∈ univ  ⊢ a ≤ t -/ exact ht.1.le
    rw [← Set.Ioc_union_Ioi_eq_Ioi ab, Measure.restrict_union Set.Ioc_disjoint_Ioi_same measurableSet_Ioi, Measure.add_prod]
    --> ⊢ IL ((ℙ.restrict (Set.Ioc a b)).prod ℙ + (ℙ.restrict (Set.Ioi b)).prod ℙ) f …
    exact ⟨P.1.add_measure ih.1, by rw [integral_add_measure P.1 ih.1]; /-> ⊢ ∫ (x : ℝ × Conf N × Conf N), f x ∂(ℙ.restrict (Set.Ioc a b)).prod ℙ + ∫ (x : ℝ × Conf N × Conf N), f x ∂(ℙ.restrict (Set.Ioi b)).prod ℙ ≤ ↑N * … -/ linarith [P.2, ih.2]⟩
omit T in
@[fun_prop] lemma FF_m (s) : Measurable (FF (N := N) s) :=
  (StronglyMeasurable.integral_prod_right' (f := fun p : Conf N × ℝ => So p.2 p.1) (Continuous.stronglyMeasurable (by fun_prop))).measurable
omit T in
lemma FF_nn (s) (x : Conf N) : 0 ≤ FF s x := integral_nonneg fun _ => So_nn ..
lemma Trial.pot2 : IL volume (fun p => ∑ S, Psi ψ Q χ S p^2 * FF (node 0) (lat ∘ z + pick (bad S) p)) (N*upot) := by
  have C (S) := (T.psm S).continuous
  --> C : ∀ (S : Fl N), Continuous (Psi ψ Q χ S)
  let f (S) (p : ℝ × Conf N × Conf N) := Psi ψ Q χ S p.2^2 * So p.1 (lat ∘ z + pick (bad S) p.2)
  have f0 (S p) : 0 ≤ f S p := mul_nonneg (sq_nonneg _) (So_nn ..)
  have I (S) := (T.pot.mono (h := f S) (Continuous.measurable (by fun_prop)) (f0 S) fun p => single_le_sum (fun S _ => f0 S p) (mem_univ S)).1
  --> I : ∀ (S : Fl N), Integrable (f S) ((ℙ.restrict (Set.Ioi (node 0))).prod ℙ)
  simp only [FF, ← integral_const_mul]
  --> ⊢ IL ℙ (fun p => ∑ S, ∫ (a : ℝ) in Set.Ioi (node 0), Psi ψ Q χ S p ^ 2 * So a (lat ∘ z + pick (bad S) p)) (↑N * upot)
  refine (IL.sum univ fun S => ⟨(I S).integral_prod_right, (integral_prod_symm _ (I S)).ge⟩).eq (fun _ => rfl) ?_
  --> ⊢ ∑ i, ∫ (z : ℝ × Conf N × Conf N), f i z ∂(ℙ.restrict (Set.Ioi (node 0))).prod ℙ ≤ ↑N * upot
  rw [← integral_finset_sum _ fun S _ => I S]; /-> ⊢ ∫ (a : ℝ × Conf N × Conf N), ∑ i, f i a ∂(ℙ.restrict (Set.Ioi (node 0))).prod ℙ ≤ ↑N * upot -/ exact T.pot.2
lemma Trial.kin2 : IL volume (fun p => ∑ S, ∑ i, ∑ k, fderiv ℝ (Psi ψ Q χ S) p (swp (bad S) (ee i k, 0))^2) (N*ukin) := by
  have C (S) := (T.psm S).continuous_fderiv (by simp)
  --> C : ∀ (S : Fl N), Continuous (fderiv ℝ (Psi ψ Q χ S))
  have a := (T.C.kin _ T.kin).tens ⟨integrable_of_integral_eq_one T.A.one, T.A.one.le⟩ (fun _ => sum_nonneg fun _ _ => kd_nn ..) fun _ => sq_nonneg _
  --> a : IL ℙ (fun x => (∑ S, kd (fun u => ψ u * χ S u) x.1) * Q x.2 ^ 2) ((1 / 4 * ∑ e, kap ↑e.2 + ∑ a, (π ^ 2 / 4 * if ↑a.2 < 2 then 1 else 2) * (updf ↑a.2 * (1.01 / fw ↑a.2 * 2))) * 1)
  have b := IL.sum univ fun i => IL.sum univ fun k => ((T.C.pb i).dm T.sm.continuous.measurable).tens (T.A.kin i k) (fun _ => mul_nonneg (sq_nonneg _) (sum_nonneg fun _ _ => mul_nonneg (sq_nonneg _) (nb0 ..))) fun _ => sq_nonneg _
  --> b : IL ℙ (fun x => ∑ i, ∑ i_1, (ψ x.1 ^ 2 * ∑ S, χ S x.1 ^ 2 * nb S i) * (fderiv ℝ Q x.2) (ee i i_1) ^ 2) (∑ i, ∑ i, pbad * (2.02 / bw ↑i / (bhi ↑i - blo ↑i - 2 * bw ↑i)))
  refine ((a.add b).mono (Continuous.measurable (by fun_prop)) (fun _ => by positivity) fun p => ?_).eq (fun _ => rfl) (le_of_eq ?_)
  --> p : Conf N × Conf N
  --> ⊢ … ≤ (∑ S, kd (fun u => ψ u * χ S u) p.1) * Q p.2 ^ 2 + ∑ i, ∑ i_1, (ψ p.1 ^ 2 * ∑ S, χ S p.1 ^ 2 * nb S i) * (fderiv ℝ Q p.2) (ee i i_1) ^ 2
  · simp only [mul_sum, sum_mul, kd]; rw [sum_comm_cycle (u := (univ : Finset (Fl N)))]
    --> ⊢ … ≤ ∑ x, ∑ x_1, ∑ i, (fderiv ℝ (fun u => ψ u * χ x u) p.1) (ee x_1 i) ^ 2 * Q p.2 ^ 2 + ∑ z, ∑ x, ∑ y, ψ p.1 ^ 2 * (χ z p.1 ^ 2 * nb z x) * (fderiv ℝ Q p.2) (ee x y) ^ 2
    simp only [← sum_add_distrib]; gcongr 3 with S _ i _ k
    --> S : Fl N;  a✝² : S ∈ univ;  i : Fin N;  a✝¹ : i ∈ univ;  k : Fin 2;  a✝ : k ∈ univ
    --> ⊢ … ≤ (fderiv ℝ (fun u => ψ u * χ S u) p.1) (ee i k) ^ 2 * Q p.2 ^ 2 + ψ p.1 ^ 2 * (χ S p.1 ^ 2 * nb S i) * (fderiv ℝ Q p.2) (ee i k) ^ 2
    have d : fderiv ℝ (Psi ψ Q χ S) p = _ := ((((T.sm.mul (T.C.sm S)).differentiable (by simp) _).hasFDerivAt.comp p hasFDerivAt_fst).mul ((T.A.sm.differentiable (by simp) _).hasFDerivAt.comp p hasFDerivAt_snd)).fderiv
    --> d : fderiv ℝ (Psi ψ Q χ S) p = ((fun x => ψ x * χ S x) ∘ Prod.fst) p • fderiv ℝ Q p.2 ∘SL ContinuousLinearMap.snd ℝ (Conf N) (Conf N) + (Q ∘ Prod.snd) p • fderiv ℝ (fun x => ψ x * χ S x) p.1 ∘SL ContinuousLinearMap.fst ℝ (Conf N) (Conf N)
    have e : swp (bad S) (ee i k, 0) = bif bad S i then (0, ee i k) else (ee i k, 0) := by
      cases h : bad S i <;> ext j : 2 <;> by_cases e : j = i <;> simp [swp, pick, ee, h, e]
    rw [d, e]; cases h : bad S i <;> simp
    --> h : bad S i = false  ⊢ (Q p.2 * (fderiv ℝ (fun x => ψ x * χ S x) p.1) (ee i k)) ^ 2 ≤ …
    · have := nb0 S i; /-> this : 0 ≤ nb S i -/ exact le_add_of_le_of_nonneg (by linarith) (by positivity)
    --> h : bad S i = true  ⊢ (ψ p.1 * χ S p.1 * (fderiv ℝ Q p.2) (ee i k)) ^ 2 ≤ …
    · grw [← nb1 S i h]; /-> ⊢ … ≤ … + ψ p.1 ^ 2 * (χ S p.1 ^ 2 * 1) * (fderiv ℝ Q p.2) (ee i k) ^ 2 -/ exact le_add_of_nonneg_of_le (by positivity) (by linarith)
  --> ⊢ (1 / 4 * ∑ e, kap ↑e.2 + ∑ a, (π ^ 2 / 4 * if ↑a.2 < 2 then 1 else 2) * (updf ↑a.2 * (1.01 / fw ↑a.2 * 2))) * 1 + ∑ i, ∑ i, pbad * (2.02 / bw ↑i / (bhi ↑i - blo ↑i - 2 * bw ↑i)) = ↑N * ukin
  simp only [ukin, sum_range, Fintype.sum_prod_type, sum_const, card_univ, Fintype.card_fin, nsmul_eq_mul, ← mul_sum]
  --> ⊢ (1 / 4 * (↑N * ∑ x, kap ↑x) + ∑ x, ∑ x_1, (π ^ 2 / 4 * if ↑x_1 < 2 then 1 else 2) * (updf ↑x_1 * (1.01 / fw ↑x_1 * 2))) * 1 + ↑N * (pbad * ∑ i, 2.02 / bw ↑i / (bhi ↑i - blo ↑i - 2 * bw ↑i)) = ↑N * (1 / 4 * ∑ x, kap ↑x + ∑ i, (π ^ 2 / 4 * if ↑i < 2 then 1 else 2) * (updf ↑i * (1.01 / fw ↑i * 2)) + pbad * ∑ i, 2.02 / bw ↑i / (bhi ↑i - blo ↑i - 2 * bw ↑i))
  erw [sum_const (∑ m : Fin 3, π^2/4*(if m.val < 2 then 1 else 2)*(updf m*(1.01/fw m*2)))]
  --> ⊢ (1 / 4 * (↑N * ∑ x, kap ↑x) + #univ • ∑ m, (π ^ 2 / 4 * if ↑m < 2 then 1 else 2) * (updf ↑m * (1.01 / fw ↑m * 2))) * 1 + … = …
  rw [card_univ, Fintype.card_fin, nsmul_eq_mul]; /-> ⊢ (1 / 4 * (↑N * ∑ x, kap ↑x) + ↑N * …) * 1 + … = … -/ ring
end
theorem upper (H : FU) {E : ℝ} (h : upperE < E) : ¬Claim E := fun C => by
  --> ⊢ False
  obtain ⟨m, k⟩ := Filter.eventually_atTop.1 (C.and (short (η := ueta) H.f5.1 H.f5.2.1 (by norm_num [ueta])))
  --> m : ℕ
  --> k : ∀ (b : ℕ), m ≤ b → (∀ (ψ : (Fin (b ^ 2) → Space) → ℝ), IsState (b ^ 2) (b ^ 2 / 2) ψ → ↑b ^ 2 * E ≤ energy (coulomb b) ψ) ∧ ∀ (e : Fin (b ^ 2) ≃ (Fin 2 → Fin b)) (x : Conf (b ^ 2)), Function.Injective x → (∀ (i : Fin (b ^ 2)), ‖x i - lat (zc (e i))‖ ≤ 140) → coulomb b x + ↑b ^ 2 * ((2 * ueta - 1) * bb / node 0 - 10000000000 * node 0) / √π ≤ FF (node 0) x / √π
  obtain ⟨n, hn⟩ : ∃ n, n = 2*(m+1) := ⟨_, rfl⟩
  have n0 : 0 < n := by omega
  obtain ⟨C, B⟩ := k n (by omega)
  --> C : ∀ (ψ : (Fin (n ^ 2) → Space) → ℝ), IsState (n ^ 2) (n ^ 2 / 2) ψ → ↑n ^ 2 * E ≤ energy (coulomb n) ψ
  --> B : ∀ (e : Fin (n ^ 2) ≃ (Fin 2 → Fin n)) (x : Conf (n ^ 2)), Function.Injective x → (∀ (i : Fin (n ^ 2)), ‖x i - lat (zc (e i))‖ ≤ 140) → coulomb n x + ↑n ^ 2 * ((2 * ueta - 1) * bb / node 0 - 10000000000 * node 0) / √π ≤ FF (node 0) x / √π
  obtain ⟨e, he⟩ := sites hn
  --> e : Fin (n ^ 2) ≃ (Fin 2 → Fin n)
  --> he : ∀ (i j : Fin (n ^ 2)), (↑i < n ^ 2 / 2 ↔ ↑j < n ^ 2 / 2) → (zc (e i)).2 % 2 = (zc (e j)).2 % 2
  have zi := zc_inj.comp e.injective
  --> zi : Function.Injective (zc ∘ ⇑e)
  obtain ⟨ψ, s, a, b, L, K⟩ := state H zi
  --> ψ : Conf (n ^ 2) → ℝ;  s : Sm ψ;  a : ∀ (u : Conf (n ^ 2)), ψ (-u) = ψ u
  --> b : ∫ (u : Conf (n ^ 2)), ψ u ^ 2 = 1;  L : Law (CM (zc ∘ ⇑e)) (dm ψ)
  --> K : IL ℙ (kd ψ) (1 / 4 * ∑ e, kap ↑e.2)
  obtain ⟨Q, A⟩ := anc H (n^2)
  --> Q : Conf (n ^ 2) → ℝ;  A : Anc Q
  obtain ⟨χ, X⟩ := cuts H zi s L
  --> χ : Fl (n ^ 2) → Conf (n ^ 2) → ℝ;  X : Cut (zc ∘ ⇑e) ψ χ
  have T : Trial _ ψ Q χ := ⟨H, zi, s, a, b, L, K, A, X⟩
  --> T : Trial (zc ∘ ⇑e) ψ Q χ
  have F0 (x : Conf (n^2)) := div_nonneg (FF_nn (node 0) x) (sqrt_nonneg π)
  --> F0 : ∀ (x : Conf (n ^ 2)), 0 ≤ FF (node 0) x / √π
  have := sum_le_sum (s := univ) fun S _ => slices C (bad S) (lat ∘ zc ∘ e) (Ok (zc ∘ e) (blo 1) (bad S))
    (fun d o => (pi_norm_le_iff_of_nonneg (by simp)).2 fun i => (o.norm i).trans (by norm_num))
    (fun p h x => Ok.uniq zi p fun i => he _ _ (h i)) ((FF_m _).div_const _) F0
    (fun x h o => B e x h fun i => (o.norm i).trans (by norm_num)) (T.psm S)
    fun p h => X.ok A (right_ne_zero_of_mul (left_ne_zero_of_mul h)) (right_ne_zero_of_mul h)
  --> this : ∑ i, ENNReal.ofReal (↑n ^ 2 * E + ↑n ^ 2 * ((2 * ueta - 1) * bb / node 0 - 10000000000 * node 0) / √π) * ∫⁻ (p : Conf (n ^ 2) × Conf (n ^ 2)), ENNReal.ofReal (Psi ψ Q χ i p ^ 2) ≤ ∑ i, ∫⁻ (p : Conf (n ^ 2) × Conf (n ^ 2)), ENNReal.ofReal (1 / 2 * ∑ i_1, ∑ k, (fderiv ℝ (Psi ψ Q χ i) p) ((swp (bad i)) (ee i_1 k, 0)) ^ 2 + Psi ψ Q χ i p ^ 2 * (FF (node 0) (lat ∘ zc ∘ ⇑e + pick (bad i) p) / √π))
  have c1 (S) := (T.psm S).continuous.measurable
  --> c1 : ∀ (S : Fl (n ^ 2)), Measurable (Psi ψ Q χ S)
  rw [← mul_sum, ← lintegral_finset_sum _ fun _ _ => by fun_prop, ← lintegral_finset_sum _ fun _ _ => by fun_prop] at this
  --> this : … * ∫⁻ (a : Conf (n ^ 2) × Conf (n ^ 2)), ∑ b, ENNReal.ofReal (Psi ψ Q χ b a ^ 2) ≤ ∫⁻ (a : Conf (n ^ 2) × Conf (n ^ 2)), ∑ b, ENNReal.ofReal (1 / 2 * ∑ i, ∑ k, (fderiv ℝ (Psi ψ Q χ b) a) ((swp (bad b)) (ee i k, 0)) ^ 2 + Psi ψ Q χ b a ^ 2 * (FF (node 0) (lat ∘ zc ∘ ⇑e + pick (bad b) a) / √π))
  have p0 (p S) : 0 ≤ 1/2*∑ i, ∑ k, fderiv ℝ (Psi ψ Q χ S) p (swp (bad S) (ee i k, 0))^2 + Psi ψ Q χ S p^2*(FF (node 0) (lat ∘ zc ∘ e + pick (bad S) p)/√π) := add_nonneg (by positivity) (mul_nonneg (sq_nonneg _) (F0 _))
  simp only [← fun p => ENNReal.ofReal_sum_of_nonneg (s := univ) fun S _ => p0 p S, ← fun p => ENNReal.ofReal_sum_of_nonneg (s := univ) fun S _ => sq_nonneg (Psi ψ Q χ S p)] at this
  --> this : … * ∫⁻ (a : Conf (n ^ 2) × Conf (n ^ 2)), ENNReal.ofReal (∑ i, Psi ψ Q χ i a ^ 2) ≤ ∫⁻ (a : Conf (n ^ 2) × Conf (n ^ 2)), ENNReal.ofReal (∑ i, (1 / 2 * ∑ i_1, ∑ k, (fderiv ℝ (Psi ψ Q χ i) a) ((swp (bad i)) (ee i_1 k, 0)) ^ 2 + Psi ψ Q χ i a ^ 2 * (FF (node 0) (lat ∘ zc ∘ ⇑e + pick (bad i) a) / √π)))
  rw [← ofReal_integral_eq_lintegral_ofReal (integrable_of_integral_eq_one T.tot) (ae_of_all _ fun _ => sum_nonneg fun _ _ => sq_nonneg _), T.tot, ENNReal.ofReal_one, mul_one] at this
  --> this : ENNReal.ofReal (↑n ^ 2 * E + ↑n ^ 2 * ((2 * ueta - 1) * bb / node 0 - 10000000000 * node 0) / √π) ≤ ∫⁻ (a : Conf (n ^ 2) × Conf (n ^ 2)), ENNReal.ofReal (∑ i, (1 / 2 * ∑ i_1, ∑ k, (fderiv ℝ (Psi ψ Q χ i) a) ((swp (bad i)) (ee i_1 k, 0)) ^ 2 + Psi ψ Q χ i a ^ 2 * (FF (node 0) (lat ∘ zc ∘ ⇑e + pick (bad i) a) / √π)))
  replace this := this.trans ((((T.kin2.mul (1/2)).add (T.pot2.mul (√π)⁻¹)).eq (fun p => by rw [mul_sum, mul_sum, ← sum_add_distrib]; exact sum_congr rfl fun _ _ => by ring) le_rfl).lin fun p => sum_nonneg fun S _ => p0 p S)
  --> this : … ≤ ENNReal.ofReal (1 / 2 * (↑(n ^ 2) * ukin) + (√π)⁻¹ * (↑(n ^ 2) * upot))
  obtain ⟨-, -, u0, u1⟩ := H.f6
  --> u0 : 0 ≤ ukin;  u1 : 0 < upot
  rw [ENNReal.ofReal_le_ofReal_iff (by positivity), Nat.cast_pow] at this
  --> this : ↑n ^ 2 * E + … ≤ 1 / 2 * (↑n ^ 2 * ukin) + (√π)⁻¹ * (↑n ^ 2 * upot)
  refine h.not_ge (le_of_mul_le_mul_left (a := (n:ℝ)^2) ?_ (by positivity))
  --> ⊢ ↑n ^ 2 * E ≤ ↑n ^ 2 * upperE
  rw [upperE, show ub = bb from rfl]; /-> ⊢ ↑n ^ 2 * E ≤ ↑n ^ 2 * (ukin / 2 + (upot - (2 * ueta - 1) * bb / node 0 + 10000000000 * node 0) / √π) -/ linear_combination this
end WC
end

theorem main : Facts → Claim (-0.024941733) ∧ ¬Claim (-0.0242645428) := by
  rintro ⟨a0, a1, a2, a3, a4, a5, a6, a7, a8, a9, a10, a11, a12, a13, a14, a15, a16, a17, a18, a19, lo, b0, b1, b2, b3, b4, b5, b6, hi, -⟩
  --> a0 : 0 < Numerics.tlo ∧ Numerics.tlo ≤ Numerics.thi ∧ 0 < Numerics.NC ∧ Numerics.NG ≤ Numerics.NF ∧ 2 < Numerics.NA ∧ ∀ a < Numerics.NA, 0 < Numerics.al a
  --> a1 : ∀ p < 2, Numerics.grid p 0 = 0 ∧ 0 < Numerics.grid p Numerics.NC ∧ ∀ i < Numerics.NC, 0 ≤ Numerics.grid p i ∧ 0 ≤ Numerics.lin p i 1
  --> a2 : ∀ q < 5, 0 < Numerics.dim q ∧ (∀ a < Numerics.dim q, 0 < Numerics.wt q a) ∧ ∀ t < Numerics.nt q, Numerics.tA q t < Numerics.dim q ∧ Numerics.tB q t < Numerics.dim q
  --> a3 : ∀ q < 4, ∀ t < Numerics.nt q, ∀ a < Numerics.NA, ∀ b < Numerics.NA, Numerics.tN q t = 0 ∧ a = Numerics.lead q ∧ b = 0 ∨ Numerics.tN q t = 1 ∧ a = Numerics.lead q ∧ b = 0 ∧ q = 0 ∨ (Numerics.tC q t = 0 ∨ Numerics.cf (Numerics.pq q) (Numerics.tF q t) a = 0 ∨ Numerics.cf (Numerics.pq q) (Numerics.tG q t) b = 0) ∨ ↑(Numerics.tN q t) ≤ 2 * Numerics.rate q a b * Numerics.grid (Numerics.pq q) Numerics.NC ^ 2
  --> a4 : ∀ q < 4, Numerics.psd (Numerics.dim q) fun a b => (∑ m ∈ Finset.range (Numerics.cnt q a b), Numerics.tlim q (Numerics.idx q a b m) - if a = b then Numerics.tdel * Numerics.ttot q else 0) - if a = b then ∑ e ∈ Finset.range (Numerics.dim q), (|Numerics.errT q a e| + |Numerics.errT q e a|) * Numerics.wt q a / Numerics.wt q e / 2 else 0
  --> a6 : 3 < Numerics.nm ∧ (0 < Numerics.nm ∧ Numerics.bs 0 = 0 ∧ Numerics.mA 0 = 1 ∧ Numerics.mB 0 = 0 ∧ Numerics.mC 0 = 0) ∧ (1 < Numerics.nm ∧ Numerics.bs 1 = 1 ∧ Numerics.mA 1 = 1 ∧ Numerics.mB 1 = 0 ∧ Numerics.mC 1 = 0) ∧ Numerics.sp 0 = 8 ∧ Numerics.sp 1 = 8 ∧ Numerics.hf 1 = 2 ∧ ∀ a < Numerics.NA, Numerics.dat 0 a = 0 ∧ Numerics.dat 2 a = 0 ∧ Numerics.dat 1 a = if a = 2 then 1 else 0
  --> a7 : ∀ s < 2, Numerics.sp (2 + s) + 2 * s = 9 ∧ Numerics.sg (2 + s) = s ∧ Numerics.bs (2 + s) = 1 ∧ Numerics.mA (2 + s) = 0 ∧ Numerics.mB (2 + s) = 0.5 ∧ Numerics.mC (2 + s) = 1
  --> a8 : ∀ a < Numerics.nm, Numerics.sg a < 2 ∧ (Numerics.bs a < Numerics.nm ∧ Numerics.bs (Numerics.bs a) = Numerics.bs a ∧ Numerics.mA (Numerics.bs a) = 1 ∧ Numerics.mB (Numerics.bs a) = 0 ∧ Numerics.mC (Numerics.bs a) = 0) ∧ (Numerics.mA a = 0 ∨ Numerics.sp a = Numerics.sp (Numerics.bs a)) ∧ (Numerics.mB a = 0 ∨ Numerics.sp a + 2 * Numerics.sg a = Numerics.sp (Numerics.bs a) + 1)
  --> a16 : 0 ≤ Numerics.czero - 100 * Numerics.teps ∧ Numerics.tlo ≤ √(Numerics.al 2)
  --> a17 : 0 < Numerics.tdel ∧ 0 < Numerics.teps ∧ 1 ≤ Numerics.ybd ∧ 2 ≤ 2 * (Numerics.ex 0 (Numerics.lead 0) - Numerics.al 2 / 100) * Numerics.grid 0 Numerics.NC ^ 2 ∧ Numerics.grid 0 Numerics.NC ^ 2 * Real.exp (-(Numerics.ex 0 (Numerics.lead 0) - Numerics.al 2 / 100) * Numerics.grid 0 Numerics.NC ^ 2) / Numerics.tdel * Numerics.ybd ^ 2 * Numerics.ttot 0 ≤ 2 * Numerics.teps
  --> a18 : ∀ t < Numerics.nt 0, Numerics.tlin 0 t = 0 ∨ Numerics.tB 0 t < Numerics.nm ∧ Numerics.bs (Numerics.tB 0 t) = Numerics.tB 0 t ∨ Numerics.nm < Numerics.tB 0 t ∧ Numerics.bs (Numerics.tB 0 t - Numerics.nm) = Numerics.tB 0 t - Numerics.nm
  --> lo : -24941733e-9 ≤ Numerics.lowerE 0.999999999999 1e-12
  --> b0 : 1 < Numerics.uM ∧ 0 < Numerics.udel ∧ Numerics.ucov 0 1 Numerics.uM Numerics.uM + Numerics.ucov 1 0 Numerics.uM Numerics.uM = 0 ∧ Numerics.tT * 808 ≤ 1 ∧ Numerics.tU < 1
  --> b1 : ∀ m < 3, 0 < Numerics.fh m ∧ 0 < Numerics.fw m ∧ 1 ≤ Numerics.var m ∧ Numerics.var m ≤ 300
  --> b2 : ∀ k < 2, 0 ≤ Numerics.blo k ∧ 0 < Numerics.bw k ∧ 0 < Numerics.bhi k - Numerics.blo k - 2 * Numerics.bw k
  --> b3 : Numerics.fh 0 + Numerics.fw 0 ≤ 76.18 ∧ Numerics.fh 1 + Numerics.fw 1 ≤ Numerics.blo 1 ∧ Numerics.fh 2 + Numerics.fw 2 ≤ 76.18 ∧ Numerics.blo 1 ≤ 65.97 ∧ Numerics.bhi 0 ≤ 38.09 ∧ Numerics.bhi 1 ≤ 65.97
  --> b4 : ∀ x < 2 * Numerics.uM, ∀ y < 2 * Numerics.uM, x = Numerics.uM ∧ y = Numerics.uM ∨ 0 ≤ Numerics.rel 0 0 x y + Numerics.rel 1 1 x y ∧ 1 ≤ Numerics.rel 0 0 x y * Numerics.rel 1 1 x y - Numerics.rel 0 1 x y ^ 2
  --> b5 : 0 < Numerics.node 0 ∧ Numerics.node 0 * 1120 ≤ 1 ∧ 1 ≤ Numerics.node Numerics.uN ∧ ∀ i < Numerics.uN, 0 < Numerics.node i ∧ Numerics.node i ≤ Numerics.node (i + 1)
  --> b6 : 0 ≤ Numerics.pbad ∧ 0 ≤ Numerics.qsup ∧ 0 ≤ Numerics.ukin ∧ 0 < Numerics.upot
  --> hi : Numerics.upperE < -242645428e-10
  exact ⟨WC.lower ⟨a0, a1, a2, a3, a4, a5, a6, a7, a8, a9, a10, a11, a12, a13, a14, a15, a16, a17, a18, a19⟩ (by norm_num) (by norm_num) lo, WC.upper ⟨b0, b1, b2, b3, b4, b5, b6⟩ hi⟩
```
